# Atomisation energy of BeH₂: bounds proved in Lean

## Problem

I want rigorous lower and upper bounds on the atomisation energy of beryllium hydride (BeH₂), in hartree. That is the sum of its isolated neutral atoms' ground-state energies minus its own. The Hamiltonian is the nonrelativistic Coulomb one, with fixed point nuclei, and each energy includes their repulsion. The Lean file below gives their positions in bohr. Each energy is the infimum over states of every spin.

## Result

The exact value is between 0.182483 and 0.318569. The bounds differ by 43% of the upper one.

## The claim in Lean 4

```lean
import Mathlib

open MeasureTheory

abbrev Space := EuclideanSpace ℝ (Fin 3)

/-- `N` quantum particles: their masses, their potential energy, and a condition on their wave function. -/
structure Particles (N : ℕ) where
  mass : Fin N → ℝ
  potential : (Fin N → Space) → ℝ
  Allowed : ((Fin N → Space) → ℝ) → Prop

def Particles.IsState {N : ℕ} (S : Particles N) (ψ : (Fin N → Space) → ℝ) : Prop :=
  ContDiff ℝ (⊤ : ℕ∞) ψ ∧ HasCompactSupport ψ ∧ S.Allowed ψ ∧ ∫ x, ψ x ^ 2 = 1

noncomputable def kinetic {N : ℕ} (mass : Fin N → ℝ) (ψ : (Fin N → Space) → ℝ)
    (x : Fin N → Space) : ℝ :=
  ∑ i, ∑ k, fderiv ℝ ψ x (Pi.single i (EuclideanSpace.single k 1)) ^ 2 / (2 * mass i)

noncomputable def Particles.energy {N : ℕ} (S : Particles N) (ψ : (Fin N → Space) → ℝ) : ℝ :=
  ∫ x, (kinetic S.mass ψ x + S.potential x * ψ x ^ 2)

noncomputable def Particles.groundEnergy {N : ℕ} (S : Particles N) : ℝ :=
  sInf (S.energy '' {ψ | S.IsState ψ})

/-- The Pauli principle for electrons, of which the first `up` have spin up and the rest spin down. -/
def Pauli {N : ℕ} (up : ℕ) (ψ : (Fin N → Space) → ℝ) : Prop :=
  ∀ i j : Fin N, i ≠ j → (i.val < up ↔ j.val < up) → ∀ x, ψ (x ∘ Equiv.swap i j) = -ψ x

/-- The Coulomb energy of electrons at `x`, among nuclei given as (charge, position). -/
noncomputable def coulomb {N : ℕ} (nuclei : List (ℝ × Space)) (x : Fin N → Space) : ℝ :=
  ∑ i, ((∑ j ∈ Finset.Iio i, 1 / ‖x i - x j‖) - (nuclei.map fun n => n.1 / ‖x i - n.2‖).sum)

/-- The Coulomb repulsion of the nuclei, with each pair counted once. -/
noncomputable def nuclearRepulsion : List (ℝ × Space) → ℝ
  | [] => 0
  | n :: rest => (rest.map fun m => n.1 * m.1 / ‖n.2 - m.2‖).sum + nuclearRepulsion rest

/-- `N` electrons, `up` of them with spin up, among fixed nuclei. -/
noncomputable def molecule (N up : ℕ) (nuclei : List (ℝ × Space)) : Particles N where
  mass _ := 1
  potential x := coulomb nuclei x + nuclearRepulsion nuclei
  Allowed := Pauli up

/-- The same particles, with a further condition on their wave function. -/
def Particles.restrict {N : ℕ} (S : Particles N) (P : ((Fin N → Space) → ℝ) → Prop) : Particles N :=
  { S with Allowed := fun ψ => S.Allowed ψ ∧ P ψ }

/-- The same particles, with `V` added to their potential energy. -/
def Particles.perturb {N : ℕ} (S : Particles N) (V : (Fin N → Space) → ℝ) : Particles N :=
  { S with potential := fun x => S.potential x + V x }

/-- The energy levels, by the min-max principle. They are counted from 0, with multiplicity. -/
noncomputable def Particles.level {N : ℕ} (S : Particles N) (k : ℕ) : ℝ :=
  sInf {E | ∃ ψ : Fin (k + 1) → (Fin N → Space) → ℝ, ∀ c : Fin (k + 1) → ℝ, ∑ a, c a ^ 2 = 1 →
    S.IsState (∑ a, c a • ψ a) ∧ S.energy (∑ a, c a • ψ a) ≤ E}

noncomputable def mean {N : ℕ} (f ψ : (Fin N → Space) → ℝ) : ℝ :=
  ∫ x, f x * ψ x ^ 2

/-- The value of `A` in the ground state, or its least value if there are several: the lower limit of
`A ψ` as the energy of `ψ` tends to the lowest. -/
noncomputable def Particles.groundValue {N : ℕ} (S : Particles N) (A : ((Fin N → Space) → ℝ) → ℝ) : ℝ :=
  sSup {a | ∃ ε > 0, ∀ ψ, S.IsState ψ → S.energy ψ ≤ S.groundEnergy + ε → a ≤ A ψ}

noncomputable def hydrogen : List (ℝ × Space) :=
  [(1, !₂[0, 0, 0])]

noncomputable def beryllium : List (ℝ × Space) :=
  [(4, !₂[0, 0, 0])]

noncomputable def nuclei : List (ℝ × Space) :=
  [(4, !₂[0, 0, 0]), (1, !₂[0, 0, 2.507]), (1, !₂[0, 0, -2.507])]

noncomputable def quantity : ℝ :=
  2 * (molecule 1 1 hydrogen).groundEnergy
    + (molecule 4 2 beryllium).groundEnergy
    - (molecule 6 3 nuclei).groundEnergy

def Claim (bound : ℝ) : Prop :=
  bound ≤ quantity
```

## Numerical facts

These assertions were checked in ball arithmetic. The proof assumes them, as the proposition `Facts` about exact real numbers, with their definitions in the namespace `Numerics`. A body of `...` stands for an array in the certificate.

```python
# Left out here: 126 repetitive lines, which define qm_gauss_derivative, qm_gauss_coefficient, qm_boys_down, qm_hermite_coulomb, qm_expansion, qm_product, qm_overlap, qm_slopes, qm_triple, qm_eliminate, qm_avg_inv, qm_avg_inv_sq and more.

def mo(t:Nat)->Nat:
    return (t+1)//2
def sg(n:Nat)->Real:
    return 1 if n%2==0 else -1
def phs(t:Nat,e:Nat)->Nat:
    return 0 if t==0 or t%2==1 else 1 if e==0 else 3
def rei(k:Nat)->Real:
    return 1 if k%4==0 else -1 if k%4==2 else 0
def ea(t:Nat,e:Nat)->Nat:
    return mo(t) if e==0 else 0
def eb(t:Nat,e:Nat)->Nat:
    return 0 if e==0 else mo(t)
def ang0(a:Nat,b:Nat,c:Nat,d:Nat,i:Nat)->Real:
    return choose(c,i)*choose(d,i)*factorial(i)*factorial(a+c-i) if a+c==b+d else 0
@table(17,17,17,17,9)
def ang(s:Nat,t:Nat,u:Nat,v:Nat,i:Nat)->Real:
    return sum(rei(phs(s,e)+phs(t,f)+phs(u,g)+phs(v,h))*ang0(ea(s,e)+ea(t,f),eb(s,e)+eb(t,f),ea(u,g)+ea(v,h),eb(u,g)+eb(v,h),i) for g in range(2) for h in range(2) for e in range(2) for f in range(2))
@table(17,17,17,17)
def angz(s:Nat,t:Nat,u:Nat,v:Nat)->Nat:
    return sum(0 if ang(s,t,u,v,i)==0 else 1 for i in range((mo(u)+mo(v))//2+1))
pi16=pi**2/16
def U2(s:Nat,t:Nat,u:Nat,v:Nat,p:Real,q:Real,g:Real)->Real:
    Q=q+g
    l=g/Q
    P=p+q*l
    return sum(ang(s,t,u,v,i)*l**(mo(u)+mo(v)-2*i)/(P**((mo(s)+mo(t)+mo(u)+mo(v))//2-i+1)*Q**(i+1)) for i in range((mo(u)+mo(v))//2+1))*pi16
def Z2(p:Real,A:Real,q:Real,B:Real,g:Real)->Real:
    return exp(-(p*q*g/(p*q+g*(p+q)))*(A-B)**2)*(pi/sqrt(p*q+g*(p+q)))
def U1(m:Nat,k:Nat,p:Real)->Real:
    return pi*factorial(m+k)/p**(m+k+1)/(1 if m==0 else 2)

c2pi=2/sqrt(pi)
def ainv(v:Real,x:Real)->Real:
    return qm_avg_inv(v,x**2) if x**2<0.00000000013 else erf(x/sqrt(v))/x

def eA_H(i:Nat,j:Nat,k:Nat)->Real: ...
def es_H(i:Nat,j:Nat)->Real: ...
def ec_H(i:Nat)->Real: ...
def en_H()->Nat: ...
def Eup_H()->Real: ...
def el_H(a:Nat,b:Nat,x:Nat,y:Nat,p:Nat)->Real:
    @table(1)
    def q(i:Nat)->Nat:
        return qm_perm(1,1,p,(i+y*1)%1)
    @table(1,1)
    def B(i:Nat,j:Nat)->Real:
        return eA_H(b,q(i),q(j))
    @table(1)
    def t(i:Nat)->Real:
        return sg(x)*es_H(b,q(i))
    @table(1,1)
    def C0(i:Nat,j:Nat)->Real:
        return eA_H(a,i,j)+B(i,j)
    @table(1,1)
    def K(i:Nat,j:Nat)->Real:
        return qm_eliminate(0,i,j,C0(i,j),C0(i,0),C0(0,j),C0(0,0))
    @table(1)
    def r(j:Nat)->Real:
        return sum(eA_H(a,j,l)*es_H(a,l)+B(j,l)*t(l) for l in range(1))
    @table(1)
    def m(i:Nat)->Real:
        return sum(K(i,j)*r(j) for j in range(1))
    @table(1)
    def u(i:Nat)->Real:
        return sum(eA_H(a,i,j)*(m(j)-es_H(a,j)) for j in range(1))
    return exp(sum((es_H(a,i)-t(i))*u(i) for i in range(1)))*sqrt(pi**1/(C0(0,0)))**3*(sum(3*sum(eA_H(a,i,j)*sum(K(j,l)*B(i,l) for l in range(1)) for j in range(1))-2*u(i)**2+(sum(ainv(K(i,i)-K(i,j)-K(j,i)+K(j,j),m(i)-m(j)) for j in range(i))-ainv(K(i,i),m(i))) for i in range(1))+0-Eup_H())
assert all(all(eA_H(a,i,j)==eA_H(a,j,i) for i in range(1) for j in range(1)) and psd(1,lambda i,j:eA_H(a,i,j)-(0.0001 if i==j else 0)) for a in range(en_H()))
assert show(sum((real(1) if j==i else real(2))*ec_H(i)*ec_H(j)*sum(qm_perm_sign(1,1,p)*el_H(i,j,x,y,p) for x in range(2) for y in range(2) for p in range(qm_perms(1,1))) for i in range(en_H()) for j in range(i+1)))<0

def eA_A(i:Nat,j:Nat,k:Nat)->Real: ...
def es_A(i:Nat,j:Nat)->Real: ...
def ec_A(i:Nat)->Real: ...
def en_A()->Nat: ...
def Eup_A()->Real: ...
def el_A(a:Nat,b:Nat,x:Nat,y:Nat,p:Nat)->Real:
    @table(4)
    def q(i:Nat)->Nat:
        return qm_perm(4,2,p,(i+y*2)%4)
    @table(4,4)
    def B(i:Nat,j:Nat)->Real:
        return eA_A(b,q(i),q(j))
    @table(4)
    def t(i:Nat)->Real:
        return sg(x)*es_A(b,q(i))
    @table(4,4)
    def C0(i:Nat,j:Nat)->Real:
        return eA_A(a,i,j)+B(i,j)
    @table(4,4)
    def C1(i:Nat,j:Nat)->Real:
        return qm_eliminate(0,i,j,C0(i,j),C0(i,0),C0(0,j),C0(0,0))
    @table(4,4)
    def C2(i:Nat,j:Nat)->Real:
        return qm_eliminate(1,i,j,C1(i,j),C1(i,1),C1(1,j),C1(1,1))
    @table(4,4)
    def C3(i:Nat,j:Nat)->Real:
        return qm_eliminate(2,i,j,C2(i,j),C2(i,2),C2(2,j),C2(2,2))
    @table(4,4)
    def K(i:Nat,j:Nat)->Real:
        return qm_eliminate(3,i,j,C3(i,j),C3(i,3),C3(3,j),C3(3,3))
    @table(4)
    def r(j:Nat)->Real:
        return sum(eA_A(a,j,l)*es_A(a,l)+B(j,l)*t(l) for l in range(4))
    @table(4)
    def m(i:Nat)->Real:
        return sum(K(i,j)*r(j) for j in range(4))
    @table(4)
    def u(i:Nat)->Real:
        return sum(eA_A(a,i,j)*(m(j)-es_A(a,j)) for j in range(4))
    return exp(sum((es_A(a,i)-t(i))*u(i) for i in range(4)))*sqrt(pi**4/(C0(0,0)*C1(1,1)*C2(2,2)*C3(3,3)))**3*(sum(3*sum(eA_A(a,i,j)*sum(K(j,l)*B(i,l) for l in range(4)) for j in range(4))-2*u(i)**2+(sum(ainv(K(i,i)-K(i,j)-K(j,i)+K(j,j),m(i)-m(j)) for j in range(i))-4*ainv(K(i,i),m(i))) for i in range(4))+0-Eup_A())
assert all(all(eA_A(a,i,j)==eA_A(a,j,i) for i in range(4) for j in range(4)) and psd(4,lambda i,j:eA_A(a,i,j)-(0.0001 if i==j else 0)) for a in range(en_A()))
assert show(sum((real(1) if j==i else real(2))*ec_A(i)*ec_A(j)*sum(qm_perm_sign(4,2,p)*el_A(i,j,x,y,p) for x in range(2) for y in range(2) for p in range(qm_perms(4,2))) for i in range(en_A()) for j in range(i+1)))<0

RH=2.507
def eA_B(i:Nat,j:Nat,k:Nat)->Real: ...
def es_B(i:Nat,j:Nat)->Real: ...
def ec_B(i:Nat)->Real: ...
def en_B()->Nat: ...
def Eup_B()->Real: ...
def el_B(a:Nat,b:Nat,x:Nat,y:Nat,p:Nat)->Real:
    @table(6)
    def q(i:Nat)->Nat:
        return qm_perm(6,3,p,(i+y*3)%6)
    @table(6,6)
    def B(i:Nat,j:Nat)->Real:
        return eA_B(b,q(i),q(j))
    @table(6)
    def t(i:Nat)->Real:
        return sg(x)*es_B(b,q(i))
    @table(6,6)
    def C0(i:Nat,j:Nat)->Real:
        return eA_B(a,i,j)+B(i,j)
    @table(6,6)
    def C1(i:Nat,j:Nat)->Real:
        return qm_eliminate(0,i,j,C0(i,j),C0(i,0),C0(0,j),C0(0,0))
    @table(6,6)
    def C2(i:Nat,j:Nat)->Real:
        return qm_eliminate(1,i,j,C1(i,j),C1(i,1),C1(1,j),C1(1,1))
    @table(6,6)
    def C3(i:Nat,j:Nat)->Real:
        return qm_eliminate(2,i,j,C2(i,j),C2(i,2),C2(2,j),C2(2,2))
    @table(6,6)
    def C4(i:Nat,j:Nat)->Real:
        return qm_eliminate(3,i,j,C3(i,j),C3(i,3),C3(3,j),C3(3,3))
    @table(6,6)
    def C5(i:Nat,j:Nat)->Real:
        return qm_eliminate(4,i,j,C4(i,j),C4(i,4),C4(4,j),C4(4,4))
    @table(6,6)
    def K(i:Nat,j:Nat)->Real:
        return qm_eliminate(5,i,j,C5(i,j),C5(i,5),C5(5,j),C5(5,5))
    @table(6)
    def r(j:Nat)->Real:
        return sum(eA_B(a,j,l)*es_B(a,l)+B(j,l)*t(l) for l in range(6))
    @table(6)
    def m(i:Nat)->Real:
        return sum(K(i,j)*r(j) for j in range(6))
    @table(6)
    def u(i:Nat)->Real:
        return sum(eA_B(a,i,j)*(m(j)-es_B(a,j)) for j in range(6))
    return exp(sum((es_B(a,i)-t(i))*u(i) for i in range(6)))*sqrt(pi**6/(C0(0,0)*C1(1,1)*C2(2,2)*C3(3,3)*C4(4,4)*C5(5,5)))**3*(sum(3*sum(eA_B(a,i,j)*sum(K(j,l)*B(i,l) for l in range(6)) for j in range(6))-2*u(i)**2+(sum(ainv(K(i,i)-K(i,j)-K(j,i)+K(j,j),m(i)-m(j)) for j in range(i))-(4*ainv(K(i,i),m(i))+(ainv(K(i,i),m(i)-RH)+ainv(K(i,i),m(i)+RH)))) for i in range(6))+8.5/2.507-Eup_B())
assert all(all(eA_B(a,i,j)==eA_B(a,j,i) for i in range(6) for j in range(6)) and psd(6,lambda i,j:eA_B(a,i,j)-(0.0001 if i==j else 0)) for a in range(en_B()))
assert show(sum((real(1) if j==i else real(2))*ec_B(i)*ec_B(j)*sum(qm_perm_sign(6,3,p)*el_B(i,j,x,y,p) for x in range(2) for y in range(2) for p in range(qm_perms(6,3))) for i in range(en_B()) for j in range(i+1)))<0

def n_A()->Nat: ...
def nA_A()->Nat: ...
def nO_A()->Nat: ...
def NB_A()->Nat: ...
def NOp_A()->Nat: ...
def NPo_A()->Nat: ...
def kr_A(i:Nat)->Nat: ...
def ki_A(i:Nat)->Nat: ...
def opf_A(i:Nat)->Nat: ...
def opp_A(i:Nat)->Nat: ...
def opq_A(i:Nat)->Nat: ...
def nkd_A(i:Nat,j:Nat)->Nat: ...
def labd_A(i:Nat,j:Nat,k:Nat)->Nat: ...
def opi_A(i:Nat,j:Nat,k:Nat)->Nat: ...
def eps_A()->Real: ...
def Elo_A()->Real: ...
def tq_A(i:Nat)->Real: ...
def LG_A(i:Nat,j:Nat)->Real: ...
def MM_A(i:Nat,j:Nat)->Real: ...
def LD_A(i:Nat,j:Nat,k:Nat)->Real: ...
def ZC_A(i:Nat,j:Nat,k:Nat)->Real: ...
def lab_A(f:Nat,p:Nat,q:Nat)->Nat:
    return labd_A(f,p,q) if p<nA_A() or q<nA_A() else 0
def nk_A(f:Nat,b:Nat)->Nat:
    return 0 if b==0 else nkd_A(f,b)
def Zd_A(f:Nat,b:Nat,i:Nat,j:Nat)->Real:
    return sum(LG_A(i,k)*LG_A(j,k) for k in range(nk_A(f,b)))
@table(NOp_A(),NPo_A())
def Zt_A(i:Nat,j:Nat)->Real:
    return Zd_A(opf_A(i),opp_A(i),i,opq_A(i)+j) if opq_A(i)+j<NOp_A() else 0
def Zc_A(f:Nat,b:Nat,i:Nat,j:Nat)->Real:
    return Zt_A(i,j-opq_A(i)) if opf_A(i)==f and opp_A(i)==b and opq_A(i)<=j and j<NOp_A() else Zd_A(f,b,i,j)
def ZG_A(f:Nat,p:Nat,q:Nat,r:Nat,s:Nat)->Real:
    return Zc_A(f,lab_A(f,p,q),opi_A(f,p,q),opi_A(f,r,s)) if lab_A(f,p,q)!=0 and lab_A(f,p,q)==lab_A(f,r,s) else 0
def WC_A(c:Nat,p:Nat,q:Nat)->Real:
    return ((ZC_A(c,p,q) if c<2 else -ZC_A(c,p,q)-(tq_A(c) if p==q else 0)) if q<kr_A(c) else 0) if p<kr_A(c) else 0
@table(4)
def tau_A(c:Nat)->Real:
    return 0 if c<2 else 2*sum(ZC_A(c,p,p) for p in range(kr_A(c)))+tq_A(c)*(real(4)-1)
def X4_A(p:Nat,q:Nat,r:Nat,s:Nat)->Real:
    return sum(ZG_A(f,p,r,s,q)-ZG_A(f+2,p,r,s,q)-2*ZG_A(f+2,p,s,r,q) for f in range(2))-(sum(WC_A(c,p,r) if q<ki_A(c) else 0 for c in range(4)) if q==s else 0)
def Xs_A(p:Nat,q:Nat,r:Nat,s:Nat)->Real:
    return -(X4_A(p,q,r,s)+X4_A(q,p,s,r)+X4_A(r,s,p,q)+X4_A(s,r,q,p))/2
def X2_A(p:Nat,r:Nat)->Real:
    return sum(sum(ZG_A(f,p,q,r,q)+3*ZG_A(f+2,p,q,r,q) for q in range(n_A()))+2*sum(LD_A(f,lab_A(f,p,r),k)*LG_A(opi_A(f,p,r),k) for k in range(nk_A(f,lab_A(f,p,r)))) for f in range(2))+sum((real(4)-1)*WC_A(c,p,r)-(tau_A(c) if p==r and p<ki_A(c) else 0) for c in range(4))
X0_A=sum(LD_A(f,b,k)**2 for f in range(2) for b in range(NB_A()) for k in range(nk_A(f,b)))+sum(tau_A(c)*4 for c in range(4))
assert all(lab_A(f,p,q)<NB_A() for f in range(4) for p in range(n_A()) for q in range(n_A()))
assert all(kr_A(c)<=n_A() and ki_A(c)<=n_A() and (kr_A(c)<=nA_A() or ki_A(c)<=nA_A()) and (c<2 or kr_A(c)<=ki_A(c)) and 0<=tq_A(c) and psd(kr_A(c),lambda p,q:ZC_A(c,p,q)) for c in range(4))
assert psd(n_A(),lambda p,q:MM_A(p,q)-X2_A(p,q)+(eps_A() if p==q else 0))
assert 0<=eps_A() and Elo_A()<=show(-X0_A-eps_A()*4)

def qa(j:Nat)->Real: ...
def qc(j:Nat)->Real: ...
def va(j:Nat)->Real: ...
def vc(j:Nat)->Real: ...
def nq()->Nat: ...
def nV()->Nat: ...
@table(nq()+1)
def kg(j:Nat)->Real:
    return 0 if j==0 else qa(j)
@table(nq()+1)
def kc(j:Nat)->Real:
    return qc(0)+sum(qc(i+1) for i in range(nq())) if j==0 else -qc(j)
def qf(r:Real)->Real:
    return sum(kc(j)*exp(-kg(j)*r**2) for j in range(nq()+1))
def qg(i:Nat)->Real:
    return (exp(i/100000)-1)/2000
def vg(i:Nat)->Real:
    return 0 if i==0 or i==36000 else exp(i/1200-19)
v00=sum(vc(j) if va(j)==0 else 0 for j in range(nV()))
def vP(r:Real,R:Real,k:Nat)->Real:
    return qm_below_poles(0.00000039,-1,5,r,R,k)+sum(qm_below_gaussian(0 if va(j)==0 else vc(j),va(j),5,r,R,k) for j in range(nV()))
def vQ(r:Real,R:Real,k:Nat)->Real:
    return qm_below_poles(0.000101,1.0021,5,r,R,k)+sum(qm_below_gaussian(-vc(j),va(j),5,r,R,k) for j in range(nV()))
assert all(0<=qa(j) and 0<=qc(j) for j in range(nq()+1)) and 0<qf(0)
assert all(qg(i+1)<=qf(qg(i)) for i in range(2200000)) and 1000000<=qg(2200000)
assert all(0<=va(j) for j in range(nV()))
assert all(-v00<=vP(vg(i),vg(i+1),0)+sum(min(0,vP(vg(i),vg(i+1),k+1)) for k in range(5)) for i in range(36000))
assert all(-0.0054<=vQ(vg(i),vg(i+1),0)+sum(min(0,vQ(vg(i),vg(i+1),k+1)) for k in range(5)) for i in range(36000))

def np_A()->Nat: ...
def nu_A()->Nat: ...
def nv_A()->Nat: ...
def nz_A()->Nat: ...
def NS_A()->Nat: ...
def NG_A()->Nat: ...
def nblk_A()->Nat: ...
def bmx_A()->Nat: ...
def ut_A(i:Nat)->Nat: ...
def pu_A(i:Nat)->Nat: ...
def pv_A(i:Nat)->Nat: ...
def vp_A(i:Nat)->Nat: ...
def lo_A(i:Nat)->Nat: ...
def ln_A(i:Nat)->Nat: ...
def z1_A(i:Nat)->Nat: ...
def z2_A(i:Nat)->Nat: ...
def ga_A(i:Nat)->Nat: ...
def gp_A(i:Nat)->Nat: ...
def gs_A(i:Nat)->Nat: ...
def nwd_A(i:Nat)->Nat: ...
def nod_A(i:Nat)->Nat: ...
def jpd_A(i:Nat)->Nat: ...
def cls_A(i:Nat)->Nat: ...
def gl_A(i:Nat)->Nat: ...
def gq_A(i:Nat)->Nat: ...
def bs_A(i:Nat)->Nat: ...
def zi_A(i:Nat,j:Nat)->Nat: ...
def gi_A(i:Nat,j:Nat)->Nat: ...
def wud_A(i:Nat,j:Nat)->Nat: ...
def wvd_A(i:Nat,j:Nat)->Nat: ...
def wld_A(i:Nat,j:Nat)->Nat: ...
def oud_A(i:Nat,j:Nat)->Nat: ...
def ovd_A(i:Nat,j:Nat)->Nat: ...
def bm_A(i:Nat,j:Nat)->Nat: ...
def wrd_A(i:Nat,j:Nat,k:Nat)->Nat: ...
def wsd_A(i:Nat,j:Nat,k:Nat)->Nat: ...
def iwd_A(i:Nat,j:Nat,k:Nat)->Nat: ...
def ied_A(i:Nat,j:Nat,k:Nat)->Nat: ...
def oid_A(i:Nat,j:Nat,k:Nat)->Nat: ...
def ro_A(i:Nat)->Nat: ...
def ua_A(i:Nat)->Real: ...
def vb_A(i:Nat)->Real: ...
def vz_A(i:Nat)->Real: ...
def ee_A(i:Nat)->Real: ...
def Rdat_A(i:Nat)->Real: ...
def C_A(i:Nat,j:Nat)->Real: ...
def cn_A(i:Nat)->Nat: ...
def cq_A(i:Nat,j:Nat)->Nat: ...
def ci_A(i:Nat,j:Nat)->Nat: ...
def rn_A(i:Nat,j:Nat)->Nat: ...
def rq_A(i:Nat,j:Nat,k:Nat)->Nat: ...
def ri_A(i:Nat,j:Nat,k:Nat)->Nat: ...
def ucl_A(i:Nat,j:Nat,k:Nat)->Nat: ...
def U3_A(s:Nat,t:Nat,u:Nat,v:Nat,p:Real,q:Real,g:Real)->Real:
    Q=q+g
    l=g/Q
    P=p+q*l
    return sum(0 if ang(s,t,u,v,i)==0 else ang(s,t,u,v,i)*l**(mo(u)+mo(v)-2*i)/(P**((mo(s)+mo(t)+mo(u)+mo(v))//2-i+1)*Q**(i+1)) for i in range((mo(u)+mo(v))//2+1))*pi16
def nw_A(x:Nat)->Nat:
    return nwd_A(x)
def no_A(x:Nat)->Nat:
    return nod_A(x)
def jp_A(x:Nat)->Nat:
    return jpd_A(cls_A(x))
def wu_A(x:Nat,a:Nat)->Nat:
    return wud_A(x,a)
def wv_A(x:Nat,a:Nat)->Nat:
    return wvd_A(x,a)
def wl_A(x:Nat,a:Nat)->Nat:
    return wld_A(cls_A(x),a)
def ou_A(x:Nat,a:Nat)->Nat:
    return oud_A(x,a)
def ov_A(x:Nat,a:Nat)->Nat:
    return ovd_A(x,a)
def wr_A(x:Nat,a:Nat,b:Nat)->Nat:
    return wrd_A(cls_A(x),a,b)
def ws_A(x:Nat,a:Nat,b:Nat)->Nat:
    return wsd_A(cls_A(x),a,b)
def iw_A(x:Nat,a:Nat,b:Nat)->Nat:
    return iwd_A(cls_A(x),a,b)
def ie_A(x:Nat,a:Nat,b:Nat)->Nat:
    return ied_A(cls_A(x),a,b)
def oi_A(x:Nat,a:Nat,b:Nat)->Nat:
    return oid_A(x,a,b)
assert all(0<ua_A(u) and ut_A(u)<17 for u in range(nu_A())) and all(0<vb_A(v) for v in range(nv_A())) and all(pu_A(p)<nu_A() and pv_A(p)<nv_A() for p in range(np_A())) and all(lo_A(P)+ln_A(P)<=np_A() for P in range(n_A()))
assert all((z1_A(zi_A(a,b))==a and z2_A(zi_A(a,b))==b) or (z1_A(zi_A(a,b))==b and z2_A(zi_A(a,b))==a) for a in range(nv_A()) for b in range(nv_A()))
@table(nv_A(),nv_A(),4)
def zk_A(a:Nat,b:Nat,i:Nat)->Real:
    return sg(vp_A(a)*(i//2))*sg(vp_A(b)*(i%2))*exp(-(vb_A(a)*vb_A(b)/(vb_A(a)+vb_A(b)))*(sg(i//2)*vz_A(a)-sg(i%2)*vz_A(b))**2)
@table(nv_A(),nv_A(),4)
def zc_A(a:Nat,b:Nat,i:Nat)->Real:
    return (vb_A(a)*(sg(i//2)*vz_A(a))+vb_A(b)*(sg(i%2)*vz_A(b)))/(vb_A(a)+vb_A(b))
def Z4_A(j:Nat,a:Nat,b:Nat,c:Nat,d:Nat)->Real:
    p=vb_A(a)+vb_A(b)
    q=vb_A(c)+vb_A(d)
    D=p*q+kg(j)*(p+q)
    e=-(p*q*kg(j)/D)
    return sum(zk_A(a,b,i)*sum(zk_A(c,d,k)*exp(e*(zc_A(a,b,i)-zc_A(c,d,k))**2) for k in range(4)) for i in range(4))*(pi/sqrt(D))
@table(nq()+1,nz_A(),nz_A())
def ZT_A(j:Nat,i:Nat,k:Nat)->Real:
    return 0 if (vp_A(z1_A(i))+vp_A(z2_A(i))+vp_A(z1_A(k))+vp_A(z2_A(k)))%2==1 else Z4_A(j,z1_A(i),z2_A(i),z1_A(k),z2_A(k))
def P1_A(a:Nat)->Nat:
    return ga_A(a) if gs_A(a)==0 else gp_A(a)
def P2_A(a:Nat)->Nat:
    return gp_A(a) if gs_A(a)==0 else ga_A(a)
@table(nO_A()*nO_A(),n_A(),n_A())
def fO_A(k:Nat,p:Nat,q:Nat)->Real:
    return 0 if gi_A(p,q)<NS_A() else Xs_A(p,q,k//nO_A(),k%nO_A())
def Cd_A(P:Nat,r:Nat)->Real:
    return C_A(P,r-lo_A(P)) if lo_A(P)<=r and r<lo_A(P)+ln_A(P) else 0
@table(nO_A()*nO_A(),n_A(),np_A())
def fH_A(k:Nat,p:Nat,s:Nat)->Real:
    return sum(fO_A(k,p,cq_A(s,e))*Cd_A(cq_A(s,e),s) for e in range(cn_A(s)))
@table(nO_A()*nO_A(),np_A(),np_A())
def fP_A(k:Nat,s:Nat,r:Nat)->Real:
    return sum(fH_A(k,cq_A(r,e),s)*Cd_A(cq_A(r,e),r) for e in range(cn_A(r)))
def swp_A(i:Nat)->Nat: ...
def Rr_A(a:Nat,b:Nat)->Real:
    return Rdat_A(min(ro_A(a)+gq_A(b),ro_A(max(swp_A(a),swp_A(b)))+gq_A(min(swp_A(a),swp_A(b)))))
def Rd_A(a:Nat,b:Nat)->Real:
    return Rr_A(max(a,b),min(a,b)) if gl_A(a)==gl_A(b) else 0
def Um_A(md:Nat,j:Nat,a:Nat,b:Nat,c:Nat,d:Nat)->Real:
    return kc(j)*(U3_A(ut_A(a),ut_A(b),ut_A(c),ut_A(d),ua_A(a)+ua_A(b),ua_A(c)+ua_A(d),kg(j)) if md==0 else U3_A(ut_A(a),ut_A(c),ut_A(b),ut_A(d),ua_A(a)+ua_A(c),ua_A(b)+ua_A(d),kg(j)))
def Uz_A(md:Nat,a:Nat,b:Nat,c:Nat,d:Nat)->Nat:
    return angz(ut_A(a),ut_A(b),ut_A(c),ut_A(d)) if md==0 else angz(ut_A(a),ut_A(c),ut_A(b),ut_A(d))
def FP_A(ty:Nat,a:Nat,b:Nat,r:Nat,s:Nat)->Real:
    return fP_A(a,s,r) if ty==2 else Cd_A(a,r)*Cd_A(b,s)
def near_A(x:Real,a:Nat,b:Nat)->Nat:
    return 1 if abs(x-Rd_A(a,b))<=ee_A(a)*ee_A(b) else 0
def job_A(g:Nat,x:Nat,ty:Nat,a:Nat,b:Nat)->Nat:
    @table(np_A(),np_A())
    def F(r:Nat,s:Nat)->Real:
        return FP_A(ty,a,b,r,s)
    @table(nv_A(),nv_A(),nq()+1,nw_A(g))
    def T(v:Nat,y:Nat,j:Nat,w:Nat)->Real:
        return 0 if ty==0 and v<y else 0 if (vp_A(v)+vp_A(y)+jp_A(x))%2==1 else sum(F(wr_A(x,w,e),ws_A(x,w,e))*ZT_A(j,zi_A(v,y if ty==0 else pv_A(wr_A(x,w,e))),zi_A(pv_A(wr_A(x,w,e)) if ty==0 else y,pv_A(ws_A(x,w,e)))) for e in range(wl_A(x,w)))
    @table(no_A(g),nw_A(g),nq()+1)
    def U(o:Nat,w:Nat,j:Nat)->Real:
        return 0 if Uz_A(ty,ou_A(g,o),ov_A(g,o),wu_A(g,w),wv_A(g,w))==0 else Um_A(ty,j,ou_A(g,o),ov_A(g,o),wu_A(g,w),wv_A(g,w))
    @table(np_A(),np_A())
    def K(p:Nat,q:Nat)->Real:
        return 0 if ty==0 and pv_A(p)<pv_A(q) else 0 if (vp_A(pv_A(p))+vp_A(pv_A(q))+jp_A(x))%2==1 else sum(0 if Uz_A(ty,pu_A(p),pu_A(q),wu_A(g,w),wv_A(g,w))==0 else sum(U(oi_A(g,pu_A(p),pu_A(q)),w,j)*T(pv_A(p),pv_A(q),j,w) for j in range(nq()+1)) for w in range(nw_A(g)))
    @table(n_A(),np_A())
    def H(Q:Nat,p:Nat)->Real:
        return sum(C_A(Q,k)*K(lo_A(Q)+k if ty==0 and pv_A(p)<pv_A(lo_A(Q)+k) else p,p if ty==0 and pv_A(p)<pv_A(lo_A(Q)+k) else lo_A(Q)+k) for k in range(ln_A(Q)))
    @table(n_A(),n_A())
    def O(P:Nat,Q:Nat)->Real:
        return sum(C_A(P,k)*H(Q,lo_A(P)+k) for k in range(ln_A(P)))
    return (((((1 if all(ga_A(c)!=b or all(ga_A(d)!=a or (gs_A(c)+gs_A(d))%2!=ty or near_A(O(gp_A(c),gp_A(d)),c,d)==1 for d in range(NS_A())) for c in range(NS_A())) else 0) if (ty!=2 or all(all(near_A(O(P1_A(c),P2_A(c)) if h==0 else O(P2_A(c),P1_A(c)),c,NS_A()+(a if h==0 else b))==1 for c in range(NS_A())) and all(near_A(sum(fO_A(k,p,q)*(O(p,q) if h==0 else O(q,p)) for p in range(n_A()) for q in range(n_A())),NS_A()+k,NS_A()+(a if h==0 else b))==1 for k in range(nO_A()*nO_A())) for h in range(2))) else 0) if all(Uz_A(ty,p,q,wu_A(g,w),wv_A(g,w))==0 or (ou_A(g,oi_A(g,p,q))==p and ov_A(g,oi_A(g,p,q))==q) for p in range(nu_A()) for q in range(nu_A()) for w in range(nw_A(g))) else 0) if all((iw_A(x,r,s)<nw_A(g) and ie_A(x,r,s)<wl_A(x,iw_A(x,r,s)) and wr_A(x,iw_A(x,r,s),ie_A(x,r,s))==r and ws_A(x,iw_A(x,r,s),ie_A(x,r,s))==s) or F(r,s)==0 for r in range(np_A()) for s in range(np_A())) else 0) if all(wr_A(x,w,e)<np_A() and ws_A(x,w,e)<np_A() and iw_A(x,wr_A(x,w,e),ws_A(x,w,e))==w and ie_A(x,wr_A(x,w,e),ws_A(x,w,e))==e and pu_A(wr_A(x,w,e))==wu_A(g,w) and pu_A(ws_A(x,w,e))==wv_A(g,w) and (vp_A(pv_A(wr_A(x,w,e)))+vp_A(pv_A(ws_A(x,w,e))))%2==jp_A(x) for w in range(nw_A(g)) for e in range(wl_A(x,w))) else 0)
# Left out here: 22 repetitive lines, which define grp_A.

def ok4_A(p:Nat,q:Nat,r:Nat,s:Nat)->Nat:
    return 1 if (gi_A(p,q)<NS_A() and gi_A(r,s)<NS_A()) or (p<nO_A() and q<nO_A()) or (r<nO_A() and s<nO_A()) or Xs_A(p,q,r,s)==0 else 0
def XX_A(a:Nat,b:Nat)->Real:
    return (Xs_A(P1_A(a),P2_A(a),P1_A(b),P2_A(b)) if b<NS_A() else 0) if a<NS_A() else 2 if b==gi_A((a-NS_A())//nO_A(),(a-NS_A())%nO_A()) else 0
def Rm_A(a:Nat,b:Nat)->Real:
    return Rd_A(a,b)+(NG_A()*ee_A(a)**2 if a==b else 0)
@table(nblk_A(),bmx_A(),bmx_A())
def Rb_A(b:Nat,i:Nat,j:Nat)->Real:
    return Rm_A(bm_A(b,i),bm_A(b,j)) if i<bs_A(b) and j<bs_A(b) else 0
@table(nblk_A(),bmx_A(),bmx_A())
def Xb_A(b:Nat,i:Nat,j:Nat)->Real:
    return XX_A(bm_A(b,i),bm_A(b,j)) if i<bs_A(b) and j<bs_A(b) else 0
@table(nblk_A(),bmx_A(),bmx_A())
def XR_A(b:Nat,j:Nat,k:Nat)->Real:
    return sum(Xb_A(b,k,rq_A(b,j,e))*Rb_A(b,j,rq_A(b,j,e)) for e in range(rn_A(b,j))) if j<bs_A(b) and k<bs_A(b) else 0
assert NG_A()==NS_A()+nO_A()*nO_A() and nO_A()<=n_A() and nA_A()<=n_A() and all(gi_A(i,j)<NS_A() for i in range(nO_A()) for j in range(nO_A())) and all(ga_A(a)<nA_A() and gp_A(a)<n_A() and gs_A(a)<2 and gi_A(P1_A(a),P2_A(a))==a for a in range(NS_A())) and all(NS_A()<=gi_A(p,q) or (P1_A(gi_A(p,q))==p and P2_A(gi_A(p,q))==q) for p in range(n_A()) for q in range(n_A()))
assert all(b<a or (ok4_A(a,b,p,q)==1 and ok4_A(a,p,b,q)==1 and ok4_A(a,p,q,b)==1) for p in range(n_A()) for q in range(n_A()) for a in range(nA_A()) for b in range(nA_A()))
assert all(bm_A(b,k)<NG_A() and gl_A(bm_A(b,k))==b and gq_A(bm_A(b,k))==k for b in range(nblk_A()) for k in range(bs_A(b))) and all(gl_A(a)<nblk_A() and gq_A(a)<bs_A(gl_A(a)) and bm_A(gl_A(a),gq_A(a))==a for a in range(NG_A())) and all(gl_A(a)==gl_A(b) or XX_A(a,b)==0 for a in range(NG_A()) for b in range(NG_A()))
assert all(psd(bs_A(b),lambda i,j:Rb_A(b,i,j)-(0.000001 if i==j else 0)) and psd(bs_A(b),lambda i,j:Rb_A(b,i,j)+sum(Rb_A(b,i,rq_A(b,i,e))*XR_A(b,j,rq_A(b,i,e)) for e in range(rn_A(b,i)))) for b in range(nblk_A()))
assert all(all(cq_A(s,e)<n_A() and ci_A(s,cq_A(s,e))==e for e in range(cn_A(s))) and all((ci_A(s,q)<cn_A(s) and cq_A(s,ci_A(s,q))==q) or Cd_A(q,s)==0 for q in range(n_A())) for s in range(np_A()))
assert all(all(rq_A(b,s,e)<bs_A(b) and ri_A(b,s,rq_A(b,s,e))==e for e in range(rn_A(b,s))) and all((ri_A(b,s,q)<rn_A(b,s) and rq_A(b,s,ri_A(b,s,q))==q) or Rb_A(b,s,q)==0 for q in range(bs_A(b))) for b in range(nblk_A()) for s in range(bs_A(b)))
assert all(NS_A()<=gi_A(p,q) or gi_A(q,p)<NS_A() for p in range(n_A()) for q in range(n_A()))
assert all(ucl_A(t,a,b)<7*t+7 and 7*t<=ucl_A(t,a,b) for t in range(2) for a in range(nA_A()) for b in range(nA_A()))
assert all(grp_A(7*t+g,t,nA_A()*nA_A(),0)==1 for t in range(2) for g in range(7))
assert grp_A(14,2,0,nO_A())==1

def n_B()->Nat: ...
def nA_B()->Nat: ...
def nO_B()->Nat: ...
def NB_B()->Nat: ...
def NOp_B()->Nat: ...
def NPo_B()->Nat: ...
def kr_B(i:Nat)->Nat: ...
def ki_B(i:Nat)->Nat: ...
def opf_B(i:Nat)->Nat: ...
def opp_B(i:Nat)->Nat: ...
def opq_B(i:Nat)->Nat: ...
def nkd_B(i:Nat,j:Nat)->Nat: ...
def labd_B(i:Nat,j:Nat,k:Nat)->Nat: ...
def opi_B(i:Nat,j:Nat,k:Nat)->Nat: ...
def eps_B()->Real: ...
def Elo_B()->Real: ...
def tq_B(i:Nat)->Real: ...
def LG_B(i:Nat,j:Nat)->Real: ...
def MM_B(i:Nat,j:Nat)->Real: ...
def LD_B(i:Nat,j:Nat,k:Nat)->Real: ...
def ZC_B(i:Nat,j:Nat,k:Nat)->Real: ...
def lab_B(f:Nat,p:Nat,q:Nat)->Nat:
    return labd_B(f,p,q) if p<nA_B() or q<nA_B() else 0
def nk_B(f:Nat,b:Nat)->Nat:
    return 0 if b==0 else nkd_B(f,b)
def Zd_B(f:Nat,b:Nat,i:Nat,j:Nat)->Real:
    return sum(LG_B(i,k)*LG_B(j,k) for k in range(nk_B(f,b)))
@table(NOp_B(),NPo_B())
def Zt_B(i:Nat,j:Nat)->Real:
    return Zd_B(opf_B(i),opp_B(i),i,opq_B(i)+j) if opq_B(i)+j<NOp_B() else 0
def Zc_B(f:Nat,b:Nat,i:Nat,j:Nat)->Real:
    return Zt_B(i,j-opq_B(i)) if opf_B(i)==f and opp_B(i)==b and opq_B(i)<=j and j<NOp_B() else Zd_B(f,b,i,j)
def ZG_B(f:Nat,p:Nat,q:Nat,r:Nat,s:Nat)->Real:
    return Zc_B(f,lab_B(f,p,q),opi_B(f,p,q),opi_B(f,r,s)) if lab_B(f,p,q)!=0 and lab_B(f,p,q)==lab_B(f,r,s) else 0
def WC_B(c:Nat,p:Nat,q:Nat)->Real:
    return ((ZC_B(c,p,q) if c<2 else -ZC_B(c,p,q)-(tq_B(c) if p==q else 0)) if q<kr_B(c) else 0) if p<kr_B(c) else 0
@table(4)
def tau_B(c:Nat)->Real:
    return 0 if c<2 else 2*sum(ZC_B(c,p,p) for p in range(kr_B(c)))+tq_B(c)*(real(6)-1)
def X4_B(p:Nat,q:Nat,r:Nat,s:Nat)->Real:
    return sum(ZG_B(f,p,r,s,q)-ZG_B(f+2,p,r,s,q)-2*ZG_B(f+2,p,s,r,q) for f in range(2))-(sum(WC_B(c,p,r) if q<ki_B(c) else 0 for c in range(4)) if q==s else 0)
def Xs_B(p:Nat,q:Nat,r:Nat,s:Nat)->Real:
    return -(X4_B(p,q,r,s)+X4_B(q,p,s,r)+X4_B(r,s,p,q)+X4_B(s,r,q,p))/2
def X2_B(p:Nat,r:Nat)->Real:
    return sum(sum(ZG_B(f,p,q,r,q)+3*ZG_B(f+2,p,q,r,q) for q in range(n_B()))+2*sum(LD_B(f,lab_B(f,p,r),k)*LG_B(opi_B(f,p,r),k) for k in range(nk_B(f,lab_B(f,p,r)))) for f in range(2))+sum((real(6)-1)*WC_B(c,p,r)-(tau_B(c) if p==r and p<ki_B(c) else 0) for c in range(4))
X0_B=sum(LD_B(f,b,k)**2 for f in range(2) for b in range(NB_B()) for k in range(nk_B(f,b)))+sum(tau_B(c)*6 for c in range(4))
assert all(lab_B(f,p,q)<NB_B() for f in range(4) for p in range(n_B()) for q in range(n_B()))
assert all(kr_B(c)<=n_B() and ki_B(c)<=n_B() and (kr_B(c)<=nA_B() or ki_B(c)<=nA_B()) and (c<2 or kr_B(c)<=ki_B(c)) and 0<=tq_B(c) and psd(kr_B(c),lambda p,q:ZC_B(c,p,q)) for c in range(4))
assert psd(n_B(),lambda p,q:MM_B(p,q)-X2_B(p,q)+(eps_B() if p==q else 0))
assert 0<=eps_B() and Elo_B()<=show(-X0_B-eps_B()*6)

def np_B()->Nat: ...
def nu_B()->Nat: ...
def nv_B()->Nat: ...
def nz_B()->Nat: ...
def NS_B()->Nat: ...
def NG_B()->Nat: ...
def nblk_B()->Nat: ...
def bmx_B()->Nat: ...
def ut_B(i:Nat)->Nat: ...
def pu_B(i:Nat)->Nat: ...
def pv_B(i:Nat)->Nat: ...
def vp_B(i:Nat)->Nat: ...
def lo_B(i:Nat)->Nat: ...
def ln_B(i:Nat)->Nat: ...
def z1_B(i:Nat)->Nat: ...
def z2_B(i:Nat)->Nat: ...
def ga_B(i:Nat)->Nat: ...
def gp_B(i:Nat)->Nat: ...
def gs_B(i:Nat)->Nat: ...
def nwd_B(i:Nat)->Nat: ...
def nod_B(i:Nat)->Nat: ...
def jpd_B(i:Nat)->Nat: ...
def cls_B(i:Nat)->Nat: ...
def gl_B(i:Nat)->Nat: ...
def gq_B(i:Nat)->Nat: ...
def bs_B(i:Nat)->Nat: ...
def zi_B(i:Nat,j:Nat)->Nat: ...
def gi_B(i:Nat,j:Nat)->Nat: ...
def wud_B(i:Nat,j:Nat)->Nat: ...
def wvd_B(i:Nat,j:Nat)->Nat: ...
def wld_B(i:Nat,j:Nat)->Nat: ...
def oud_B(i:Nat,j:Nat)->Nat: ...
def ovd_B(i:Nat,j:Nat)->Nat: ...
def bm_B(i:Nat,j:Nat)->Nat: ...
def wrd_B(i:Nat,j:Nat,k:Nat)->Nat: ...
def wsd_B(i:Nat,j:Nat,k:Nat)->Nat: ...
def iwd_B(i:Nat,j:Nat,k:Nat)->Nat: ...
def ied_B(i:Nat,j:Nat,k:Nat)->Nat: ...
def oid_B(i:Nat,j:Nat,k:Nat)->Nat: ...
def ro_B(i:Nat)->Nat: ...
def ua_B(i:Nat)->Real: ...
def vb_B(i:Nat)->Real: ...
def vz_B(i:Nat)->Real: ...
def ee_B(i:Nat)->Real: ...
def Rdat_B(i:Nat)->Real: ...
def C_B(i:Nat,j:Nat)->Real: ...
def cn_B(i:Nat)->Nat: ...
def cq_B(i:Nat,j:Nat)->Nat: ...
def ci_B(i:Nat,j:Nat)->Nat: ...
def rn_B(i:Nat,j:Nat)->Nat: ...
def rq_B(i:Nat,j:Nat,k:Nat)->Nat: ...
def ri_B(i:Nat,j:Nat,k:Nat)->Nat: ...
def ucl_B(i:Nat,j:Nat,k:Nat)->Nat: ...
def U3_B(s:Nat,t:Nat,u:Nat,v:Nat,p:Real,q:Real,g:Real)->Real:
    Q=q+g
    l=g/Q
    P=p+q*l
    return sum(0 if ang(s,t,u,v,i)==0 else ang(s,t,u,v,i)*l**(mo(u)+mo(v)-2*i)/(P**((mo(s)+mo(t)+mo(u)+mo(v))//2-i+1)*Q**(i+1)) for i in range((mo(u)+mo(v))//2+1))*pi16
def nw_B(x:Nat)->Nat:
    return nwd_B(x)
def no_B(x:Nat)->Nat:
    return nod_B(x)
def jp_B(x:Nat)->Nat:
    return jpd_B(cls_B(x))
def wu_B(x:Nat,a:Nat)->Nat:
    return wud_B(x,a)
def wv_B(x:Nat,a:Nat)->Nat:
    return wvd_B(x,a)
def wl_B(x:Nat,a:Nat)->Nat:
    return wld_B(cls_B(x),a)
def ou_B(x:Nat,a:Nat)->Nat:
    return oud_B(x,a)
def ov_B(x:Nat,a:Nat)->Nat:
    return ovd_B(x,a)
def wr_B(x:Nat,a:Nat,b:Nat)->Nat:
    return wrd_B(cls_B(x),a,b)
def ws_B(x:Nat,a:Nat,b:Nat)->Nat:
    return wsd_B(cls_B(x),a,b)
def iw_B(x:Nat,a:Nat,b:Nat)->Nat:
    return iwd_B(cls_B(x),a,b)
def ie_B(x:Nat,a:Nat,b:Nat)->Nat:
    return ied_B(cls_B(x),a,b)
def oi_B(x:Nat,a:Nat,b:Nat)->Nat:
    return oid_B(x,a,b)
assert all(0<ua_B(u) and ut_B(u)<17 for u in range(nu_B())) and all(0<vb_B(v) for v in range(nv_B())) and all(pu_B(p)<nu_B() and pv_B(p)<nv_B() for p in range(np_B())) and all(lo_B(P)+ln_B(P)<=np_B() for P in range(n_B()))
assert all((z1_B(zi_B(a,b))==a and z2_B(zi_B(a,b))==b) or (z1_B(zi_B(a,b))==b and z2_B(zi_B(a,b))==a) for a in range(nv_B()) for b in range(nv_B()))
@table(nv_B(),nv_B(),4)
def zk_B(a:Nat,b:Nat,i:Nat)->Real:
    return sg(vp_B(a)*(i//2))*sg(vp_B(b)*(i%2))*exp(-(vb_B(a)*vb_B(b)/(vb_B(a)+vb_B(b)))*(sg(i//2)*vz_B(a)-sg(i%2)*vz_B(b))**2)
@table(nv_B(),nv_B(),4)
def zc_B(a:Nat,b:Nat,i:Nat)->Real:
    return (vb_B(a)*(sg(i//2)*vz_B(a))+vb_B(b)*(sg(i%2)*vz_B(b)))/(vb_B(a)+vb_B(b))
def Z4_B(j:Nat,a:Nat,b:Nat,c:Nat,d:Nat)->Real:
    p=vb_B(a)+vb_B(b)
    q=vb_B(c)+vb_B(d)
    D=p*q+kg(j)*(p+q)
    e=-(p*q*kg(j)/D)
    return sum(zk_B(a,b,i)*sum(zk_B(c,d,k)*exp(e*(zc_B(a,b,i)-zc_B(c,d,k))**2) for k in range(4)) for i in range(4))*(pi/sqrt(D))
@table(nq()+1,nz_B(),nz_B())
def ZT_B(j:Nat,i:Nat,k:Nat)->Real:
    return 0 if (vp_B(z1_B(i))+vp_B(z2_B(i))+vp_B(z1_B(k))+vp_B(z2_B(k)))%2==1 else Z4_B(j,z1_B(i),z2_B(i),z1_B(k),z2_B(k))
def P1_B(a:Nat)->Nat:
    return ga_B(a) if gs_B(a)==0 else gp_B(a)
def P2_B(a:Nat)->Nat:
    return gp_B(a) if gs_B(a)==0 else ga_B(a)
@table(nO_B()*nO_B(),n_B(),n_B())
def fO_B(k:Nat,p:Nat,q:Nat)->Real:
    return 0 if gi_B(p,q)<NS_B() else Xs_B(p,q,k//nO_B(),k%nO_B())
def Cd_B(P:Nat,r:Nat)->Real:
    return C_B(P,r-lo_B(P)) if lo_B(P)<=r and r<lo_B(P)+ln_B(P) else 0
@table(nO_B()*nO_B(),n_B(),np_B())
def fH_B(k:Nat,p:Nat,s:Nat)->Real:
    return sum(fO_B(k,p,cq_B(s,e))*Cd_B(cq_B(s,e),s) for e in range(cn_B(s)))
@table(nO_B()*nO_B(),np_B(),np_B())
def fP_B(k:Nat,s:Nat,r:Nat)->Real:
    return sum(fH_B(k,cq_B(r,e),s)*Cd_B(cq_B(r,e),r) for e in range(cn_B(r)))
def swp_B(i:Nat)->Nat: ...
def Rr_B(a:Nat,b:Nat)->Real:
    return Rdat_B(min(ro_B(a)+gq_B(b),ro_B(max(swp_B(a),swp_B(b)))+gq_B(min(swp_B(a),swp_B(b)))))
def Rd_B(a:Nat,b:Nat)->Real:
    return Rr_B(max(a,b),min(a,b)) if gl_B(a)==gl_B(b) else 0
def Um_B(md:Nat,j:Nat,a:Nat,b:Nat,c:Nat,d:Nat)->Real:
    return kc(j)*(U3_B(ut_B(a),ut_B(b),ut_B(c),ut_B(d),ua_B(a)+ua_B(b),ua_B(c)+ua_B(d),kg(j)) if md==0 else U3_B(ut_B(a),ut_B(c),ut_B(b),ut_B(d),ua_B(a)+ua_B(c),ua_B(b)+ua_B(d),kg(j)))
def Uz_B(md:Nat,a:Nat,b:Nat,c:Nat,d:Nat)->Nat:
    return angz(ut_B(a),ut_B(b),ut_B(c),ut_B(d)) if md==0 else angz(ut_B(a),ut_B(c),ut_B(b),ut_B(d))
def FP_B(ty:Nat,a:Nat,b:Nat,r:Nat,s:Nat)->Real:
    return fP_B(a,s,r) if ty==2 else Cd_B(a,r)*Cd_B(b,s)
def near_B(x:Real,a:Nat,b:Nat)->Nat:
    return 1 if abs(x-Rd_B(a,b))<=ee_B(a)*ee_B(b) else 0
def job_B(g:Nat,x:Nat,ty:Nat,a:Nat,b:Nat)->Nat:
    @table(np_B(),np_B())
    def F(r:Nat,s:Nat)->Real:
        return FP_B(ty,a,b,r,s)
    @table(nv_B(),nv_B(),nq()+1,nw_B(g))
    def T(v:Nat,y:Nat,j:Nat,w:Nat)->Real:
        return 0 if ty==0 and v<y else 0 if (vp_B(v)+vp_B(y)+jp_B(x))%2==1 else sum(F(wr_B(x,w,e),ws_B(x,w,e))*ZT_B(j,zi_B(v,y if ty==0 else pv_B(wr_B(x,w,e))),zi_B(pv_B(wr_B(x,w,e)) if ty==0 else y,pv_B(ws_B(x,w,e)))) for e in range(wl_B(x,w)))
    @table(no_B(g),nw_B(g),nq()+1)
    def U(o:Nat,w:Nat,j:Nat)->Real:
        return 0 if Uz_B(ty,ou_B(g,o),ov_B(g,o),wu_B(g,w),wv_B(g,w))==0 else Um_B(ty,j,ou_B(g,o),ov_B(g,o),wu_B(g,w),wv_B(g,w))
    @table(np_B(),np_B())
    def K(p:Nat,q:Nat)->Real:
        return 0 if ty==0 and pv_B(p)<pv_B(q) else 0 if (vp_B(pv_B(p))+vp_B(pv_B(q))+jp_B(x))%2==1 else sum(0 if Uz_B(ty,pu_B(p),pu_B(q),wu_B(g,w),wv_B(g,w))==0 else sum(U(oi_B(g,pu_B(p),pu_B(q)),w,j)*T(pv_B(p),pv_B(q),j,w) for j in range(nq()+1)) for w in range(nw_B(g)))
    @table(n_B(),np_B())
    def H(Q:Nat,p:Nat)->Real:
        return sum(C_B(Q,k)*K(lo_B(Q)+k if ty==0 and pv_B(p)<pv_B(lo_B(Q)+k) else p,p if ty==0 and pv_B(p)<pv_B(lo_B(Q)+k) else lo_B(Q)+k) for k in range(ln_B(Q)))
    @table(n_B(),n_B())
    def O(P:Nat,Q:Nat)->Real:
        return sum(C_B(P,k)*H(Q,lo_B(P)+k) for k in range(ln_B(P)))
    return (((((1 if all(ga_B(c)!=b or all(ga_B(d)!=a or (gs_B(c)+gs_B(d))%2!=ty or near_B(O(gp_B(c),gp_B(d)),c,d)==1 for d in range(NS_B())) for c in range(NS_B())) else 0) if (ty!=2 or all(all(near_B(O(P1_B(c),P2_B(c)) if h==0 else O(P2_B(c),P1_B(c)),c,NS_B()+(a if h==0 else b))==1 for c in range(NS_B())) and all(near_B(sum(fO_B(k,p,q)*(O(p,q) if h==0 else O(q,p)) for p in range(n_B()) for q in range(n_B())),NS_B()+k,NS_B()+(a if h==0 else b))==1 for k in range(nO_B()*nO_B())) for h in range(2))) else 0) if all(Uz_B(ty,p,q,wu_B(g,w),wv_B(g,w))==0 or (ou_B(g,oi_B(g,p,q))==p and ov_B(g,oi_B(g,p,q))==q) for p in range(nu_B()) for q in range(nu_B()) for w in range(nw_B(g))) else 0) if all((iw_B(x,r,s)<nw_B(g) and ie_B(x,r,s)<wl_B(x,iw_B(x,r,s)) and wr_B(x,iw_B(x,r,s),ie_B(x,r,s))==r and ws_B(x,iw_B(x,r,s),ie_B(x,r,s))==s) or F(r,s)==0 for r in range(np_B()) for s in range(np_B())) else 0) if all(wr_B(x,w,e)<np_B() and ws_B(x,w,e)<np_B() and iw_B(x,wr_B(x,w,e),ws_B(x,w,e))==w and ie_B(x,wr_B(x,w,e),ws_B(x,w,e))==e and pu_B(wr_B(x,w,e))==wu_B(g,w) and pu_B(ws_B(x,w,e))==wv_B(g,w) and (vp_B(pv_B(wr_B(x,w,e)))+vp_B(pv_B(ws_B(x,w,e))))%2==jp_B(x) for w in range(nw_B(g)) for e in range(wl_B(x,w))) else 0)
# Left out here: 22 repetitive lines, which define grp_B.

def ok4_B(p:Nat,q:Nat,r:Nat,s:Nat)->Nat:
    return 1 if (gi_B(p,q)<NS_B() and gi_B(r,s)<NS_B()) or (p<nO_B() and q<nO_B()) or (r<nO_B() and s<nO_B()) or Xs_B(p,q,r,s)==0 else 0
def XX_B(a:Nat,b:Nat)->Real:
    return (Xs_B(P1_B(a),P2_B(a),P1_B(b),P2_B(b)) if b<NS_B() else 0) if a<NS_B() else 2 if b==gi_B((a-NS_B())//nO_B(),(a-NS_B())%nO_B()) else 0
def Rm_B(a:Nat,b:Nat)->Real:
    return Rd_B(a,b)+(NG_B()*ee_B(a)**2 if a==b else 0)
@table(nblk_B(),bmx_B(),bmx_B())
def Rb_B(b:Nat,i:Nat,j:Nat)->Real:
    return Rm_B(bm_B(b,i),bm_B(b,j)) if i<bs_B(b) and j<bs_B(b) else 0
@table(nblk_B(),bmx_B(),bmx_B())
def Xb_B(b:Nat,i:Nat,j:Nat)->Real:
    return XX_B(bm_B(b,i),bm_B(b,j)) if i<bs_B(b) and j<bs_B(b) else 0
@table(nblk_B(),bmx_B(),bmx_B())
def XR_B(b:Nat,j:Nat,k:Nat)->Real:
    return sum(Xb_B(b,k,rq_B(b,j,e))*Rb_B(b,j,rq_B(b,j,e)) for e in range(rn_B(b,j))) if j<bs_B(b) and k<bs_B(b) else 0
assert NG_B()==NS_B()+nO_B()*nO_B() and nO_B()<=n_B() and nA_B()<=n_B() and all(gi_B(i,j)<NS_B() for i in range(nO_B()) for j in range(nO_B())) and all(ga_B(a)<nA_B() and gp_B(a)<n_B() and gs_B(a)<2 and gi_B(P1_B(a),P2_B(a))==a for a in range(NS_B())) and all(NS_B()<=gi_B(p,q) or (P1_B(gi_B(p,q))==p and P2_B(gi_B(p,q))==q) for p in range(n_B()) for q in range(n_B()))
assert all(b<a or (ok4_B(a,b,p,q)==1 and ok4_B(a,p,b,q)==1 and ok4_B(a,p,q,b)==1) for p in range(n_B()) for q in range(n_B()) for a in range(nA_B()) for b in range(nA_B()))
assert all(bm_B(b,k)<NG_B() and gl_B(bm_B(b,k))==b and gq_B(bm_B(b,k))==k for b in range(nblk_B()) for k in range(bs_B(b))) and all(gl_B(a)<nblk_B() and gq_B(a)<bs_B(gl_B(a)) and bm_B(gl_B(a),gq_B(a))==a for a in range(NG_B())) and all(gl_B(a)==gl_B(b) or XX_B(a,b)==0 for a in range(NG_B()) for b in range(NG_B()))
assert all(psd(bs_B(b),lambda i,j:Rb_B(b,i,j)-(0.000001 if i==j else 0)) and psd(bs_B(b),lambda i,j:Rb_B(b,i,j)+sum(Rb_B(b,i,rq_B(b,i,e))*XR_B(b,j,rq_B(b,i,e)) for e in range(rn_B(b,i)))) for b in range(nblk_B()))
assert all(all(cq_B(s,e)<n_B() and ci_B(s,cq_B(s,e))==e for e in range(cn_B(s))) and all((ci_B(s,q)<cn_B(s) and cq_B(s,ci_B(s,q))==q) or Cd_B(q,s)==0 for q in range(n_B())) for s in range(np_B()))
assert all(all(rq_B(b,s,e)<bs_B(b) and ri_B(b,s,rq_B(b,s,e))==e for e in range(rn_B(b,s))) and all((ri_B(b,s,q)<rn_B(b,s) and rq_B(b,s,ri_B(b,s,q))==q) or Rb_B(b,s,q)==0 for q in range(bs_B(b))) for b in range(nblk_B()) for s in range(bs_B(b)))
assert all(NS_B()<=gi_B(p,q) or gi_B(q,p)<NS_B() for p in range(n_B()) for q in range(n_B()))
assert all(ucl_B(t,a,b)<7*t+7 and 7*t<=ucl_B(t,a,b) for t in range(2) for a in range(nA_B()) for b in range(nA_B()))
assert all(grp_B(7*t+g,t,nA_B()*nA_B(),0)==1 for t in range(2) for g in range(7))
assert grp_B(14,2,0,nO_B())==1

def nt_A()->Nat: ...
def nX_A()->Nat: ...
def nM_A()->Nat: ...
def nK_A()->Nat: ...
def nU_A()->Nat: ...
def nH_A()->Nat: ...
def nsh_A()->Nat: ...
def mF_A()->Nat: ...
def kv_A(i:Nat)->Nat: ...
def ko_A(i:Nat)->Nat: ...
def kj_A(i:Nat)->Nat: ...
def xm_A(i:Nat)->Nat: ...
def xx_A(i:Nat)->Nat: ...
def xo_A(i:Nat)->Nat: ...
def ty_A(i:Nat)->Nat: ...
def kx_A(i:Nat)->Nat: ...
def kh_A(i:Nat)->Nat: ...
def kw_A(i:Nat)->Nat: ...
def gu_A(i:Nat)->Nat: ...
def xu_A(i:Nat,j:Nat)->Nat: ...
def xv_A(i:Nat,j:Nat)->Nat: ...
def xp_A(i:Nat,j:Nat)->Nat: ...
def fl_A(i:Nat,j:Nat)->Nat: ...
def fn_A(i:Nat,j:Nat)->Nat: ...
def fd_A(i:Nat,j:Nat)->Nat: ...
def xn_A(i:Nat)->Nat: ...
def ol_A(i:Nat)->Nat: ...
def oc_A(i:Nat)->Nat: ...
def yb_A(i:Nat)->Real: ...
def yz_A(i:Nat)->Real: ...
def kap_A(i:Nat)->Real: ...
def co_A(i:Nat)->Real: ...
def ya_A(i:Nat,j:Nat)->Real: ...
def CC_A(i:Nat,j:Nat)->Real: ...
def KI_A(i:Nat,j:Nat)->Nat: ...
dl_A=kap_A(1)-kap_A(2)
def Cn_A(c:Nat)->Real:
    return 0 if c==0 else 2.507 if c==1 else -2.507
def nj_A(o:Nat)->Nat:
    return 1 if o==0 else nV()+2
def nc_A(o:Nat)->Nat:
    return 1 if o==1 else 1
@table(3,3)
def oZ_A(o:Nat,c:Nat)->Real:
    return (4 if o==1 else 4)/0.99998752
@table(3,3)
def oC_A(o:Nat,c:Nat)->Real:
    return Cn_A(c if o==1 else o-2)
def na_A(o:Nat,j:Nat)->Nat:
    return 2 if j==0 else 1 if j==1 else nc_A(o)
def ak_A(v:Nat,o:Nat,j:Nat,c:Nat)->Real:
    return ((1 if c==0 else 0) if o==0 else kap_A(min(o,2))+yb_A(v) if c==0 else -2*yb_A(v)**2) if j==0 else 1 if j==1 else -oZ_A(o,c)*vc(j-2)*exp(-(yb_A(v)*va(j-2)/(yb_A(v)+va(j-2)))*(yz_A(v)-oC_A(o,c))**2)
def ap_A(v:Nat,j:Nat)->Real:
    return yb_A(v) if j<2 else yb_A(v)+va(j-2)
def ac_A(v:Nat,o:Nat,j:Nat,c:Nat)->Real:
    return yz_A(v) if j<2 else (yb_A(v)*yz_A(v)+va(j-2)*oC_A(o,c))/(yb_A(v)+va(j-2))
def aw_A(j:Nat,c:Nat)->Nat:
    return 2*c if j==0 else 0
@table(nK_A(),3)
def tk_A(k:Nat,c:Nat)->Real:
    return ak_A(kv_A(k),ko_A(k),kj_A(k),c)
@table(nK_A(),3)
def tc_A(k:Nat,c:Nat)->Real:
    return ac_A(kv_A(k),ko_A(k),kj_A(k),c)
@table(nK_A())
def tp_A(k:Nat)->Real:
    return ap_A(kv_A(k),kj_A(k))
def Zf_A(k:Nat,l:Nat)->Real:
    p=tp_A(k)+tp_A(l)
    e=-(tp_A(k)*tp_A(l)/p)
    return sum(tk_A(k,c)*sum(exp(e*(tc_A(k,c)-tc_A(l,d))**2)*tk_A(l,d) for d in range(na_A(ko_A(l),kj_A(l)))) for c in range(na_A(ko_A(k),kj_A(k))))*sqrt(pi/p)
def Z1_A(k:Nat,l:Nat)->Real:
    return sum(tk_A(k,c)*qm_overlap(ap_A(kv_A(k),kj_A(k)),tc_A(k,c),aw_A(kj_A(k),c),ap_A(kv_A(l),kj_A(l)),tc_A(l,d),aw_A(kj_A(l),d))*tk_A(l,d) for c in range(na_A(ko_A(k),kj_A(k))) for d in range(na_A(ko_A(l),kj_A(l))))
@table(nK_A(),nK_A())
def Zu_A(k:Nat,l:Nat)->Real:
    return 0 if k+40<l else Z1_A(k,l) if kj_A(k)==0 or kj_A(l)==0 else Zf_A(k,l)
def bk_A(m:Nat,a:Real,j:Nat,c:Nat)->Real:
    return (2*a*(real(m)+1) if c==0 else -2*a**2) if j==1 else 1
def bp_A(a:Real,j:Nat)->Real:
    return a if j<2 else a+va(j-2)
@table(nM_A(),nU_A(),nU_A(),nV()+2,nV()+2)
def UU_A(m:Nat,u:Nat,w:Nat,j:Nat,k:Nat)->Real:
    return sum(bk_A(m,ya_A(m,u),j,c)*U1(m,c+d,bp_A(ya_A(m,u),j)+bp_A(ya_A(m,w),k))*bk_A(m,ya_A(m,w),k,d) for c in range(2 if j==1 else 1) for d in range(2 if k==1 else 1))
def XG_A(x:Nat,y:Nat)->Real:
    m=xm_A(x)
    z=xx_A(x)
    k=KI_A(xv_A(m,z),xp_A(m,z))
    l=KI_A(xv_A(m,y),xp_A(m,y))
    u=xu_A(m,z)
    w=xu_A(m,y)
    return sum(UU_A(m,u,w,i,j)*Z1_A(k+i,l+j) for i in range(nj_A(xp_A(m,z))) for j in range(nj_A(xp_A(m,y))))
@table(nX_A(),nt_A())
def XU_A(x:Nat,y:Nat)->Real:
    m=xm_A(x)
    z=xx_A(x)
    k=KI_A(xv_A(m,z),xp_A(m,z))
    l=KI_A(xv_A(m,y),xp_A(m,y))
    u=xu_A(m,z)
    w=xu_A(m,y)
    return 0 if k<l or xn_A(m)<=y else sum(UU_A(m,u,w,i,j)*Zu_A(k+i,l+j) for i in range(nj_A(xp_A(m,z))) for j in range(nj_A(xp_A(m,y))))
@table(nM_A(),nt_A())
def Kx_A(m:Nat,x:Nat)->Nat:
    return KI_A(xv_A(m,x),xp_A(m,x))
@table(nX_A(),mF_A())
def XH_A(x:Nat,f:Nat)->Real:
    return sum(co_A(fd_A(xm_A(x),f)+k)*(XU_A(xo_A(xm_A(x))+(fl_A(xm_A(x),f)+k),xx_A(x)) if Kx_A(xm_A(x),xx_A(x))<Kx_A(xm_A(x),fl_A(xm_A(x),f)+k) else XU_A(x,fl_A(xm_A(x),f)+k)) for k in range(fn_A(xm_A(x),f)))
@table(nM_A(),mF_A(),mF_A())
def GR_A(m:Nat,f:Nat,g:Nat)->Real:
    return sum(co_A(fd_A(m,f)+k)*XH_A(xo_A(m)+(fl_A(m,f)+k),g) for k in range(fn_A(m,f)))
def GI_A(s:Nat,f:Nat,t:Nat,g:Nat)->Real:
    return GR_A(mo(s),f,g) if s==t else 0
def snd_A(m:Nat,f:Nat,g:Nat,o:Nat)->Nat:
    return 1 if m<nM_A() and f<mF_A() and g<mF_A() and fn_A(m,g)==fn_A(m,f) and fd_A(m,g)==fd_A(m,f) and all(xp_A(m,fl_A(m,f)+k)==0 and xp_A(m,fl_A(m,g)+k)==o and xu_A(m,fl_A(m,g)+k)==xu_A(m,fl_A(m,f)+k) and xv_A(m,fl_A(m,g)+k)==xv_A(m,fl_A(m,f)+k) for k in range(fn_A(m,f))) else 0
NC_A=n_A()+1*nH_A()
def ww_A(l:Nat)->Real:
    return 0 if l<n_A() else 1
@table(NC_A,NC_A)
def Sv_A(j:Nat,l:Nat)->Real:
    return (1 if j==l else 0)-GI_A(ty_A(l),kx_A(l),ty_A(j),kw_A(j))
@table(NC_A,NC_A)
def Sx_A(l:Nat,k:Nat)->Real:
    return GI_A(ty_A(l),kx_A(l),ty_A(k),kx_A(k))
@table(NC_A,NC_A)
def Cg_A(i:Nat,l:Nat)->Real:
    return CC_A(oc_A(i),ol_A(l)) if ty_A(i)==ty_A(l) else 0
@table(NC_A,NC_A)
def Sy_A(j:Nat,l:Nat)->Real:
    return 2*Sv_A(j,l)+(2*GI_A(ty_A(l),kx_A(l),ty_A(j),kh_A(j))-sum(Cg_A(j,k)*Sx_A(l,k) for k in range(NC_A)))/dl_A
@table(NC_A,NC_A)
def Sw_A(j:Nat,l:Nat)->Real:
    return ww_A(l)*Sv_A(j,l)
assert all(0<ya_A(m,xu_A(m,x)) and 0<yb_A(xv_A(m,x)) and xm_A(xo_A(m)+x)==m and xx_A(xo_A(m)+x)==x and all(kv_A(KI_A(xv_A(m,x),xp_A(m,x))+j)==xv_A(m,x) and ko_A(KI_A(xv_A(m,x),xp_A(m,x))+j)==xp_A(m,x) and kj_A(KI_A(xv_A(m,x),xp_A(m,x))+j)==j for j in range(nj_A(xp_A(m,x)))) for m in range(nM_A()) for x in range(xn_A(m)))
assert all(fl_A(m,f)+fn_A(m,f)<=xn_A(m) for m in range(nM_A()) for f in range(mF_A()))
assert all(kx_A(i)<mF_A() and snd_A(mo(ty_A(i)),kw_A(i),kh_A(i),1)==1 for i in range(NC_A))
assert all(all(snd_A(mo(ty_A(n_A()+c*nH_A()+i)),gu_A(n_A()+c*nH_A()+i),kx_A(n_A()+c*nH_A()+i),c+2)==1 for i in range(nH_A())) and psd(nH_A(),lambda i,j:-GI_A(ty_A(n_A()+c*nH_A()+i),kx_A(n_A()+c*nH_A()+i),ty_A(n_A()+c*nH_A()+j),gu_A(n_A()+c*nH_A()+j))-(1 if i==j else 0)) for c in range(1))
assert sum(nsh_A()-l for l in range(nsh_A()) for k in range(2*l+1))<=nH_A() and 0.0054*oZ_A(2,0)+0.994*(1.0021/0.994*oZ_A(2,0)/(real(nsh_A())+1))**2/2<=kap_A(2) and 0<dl_A
assert all(fn_A(mo(ty_A(p)),kx_A(p))==ln_A(p)*2 and all(ut_A(pu_A(lo_A(p)+k//2))==ty_A(p) and xp_A(mo(ty_A(p)),fl_A(mo(ty_A(p)),kx_A(p))+k)==0 and ya_A(mo(ty_A(p)),xu_A(mo(ty_A(p)),fl_A(mo(ty_A(p)),kx_A(p))+k))==ua_A(pu_A(lo_A(p)+k//2)) and yb_A(xv_A(mo(ty_A(p)),fl_A(mo(ty_A(p)),kx_A(p))+k))==vb_A(pv_A(lo_A(p)+k//2)) and yz_A(xv_A(mo(ty_A(p)),fl_A(mo(ty_A(p)),kx_A(p))+k))==sg(k%2)*vz_A(pv_A(lo_A(p)+k//2)) and co_A(fd_A(mo(ty_A(p)),kx_A(p))+k)==C_A(p,k//2)*sg(vp_A(pv_A(lo_A(p)+k//2))*(k%2)) for k in range(ln_A(p)*2)) for p in range(n_A()))
assert psd(n_A(),lambda p,q:(1 if p==q else 0)-Sx_A(p,q))
assert psd(NC_A,lambda i,j:GI_A(ty_A(i),kh_A(i),ty_A(j),kw_A(j))-GI_A(ty_A(i),kh_A(i),ty_A(j),kh_A(j))/dl_A-((MM_A(i,j)/0.99998752 if j<n_A() else 0) if i<n_A() else 0)+sum(Cg_A(i,l)*Sy_A(j,l)-Sv_A(i,l)*Sw_A(j,l) for l in range(NC_A)))
assert nV()<38

def nt_B()->Nat: ...
def nX_B()->Nat: ...
def nM_B()->Nat: ...
def nK_B()->Nat: ...
def nU_B()->Nat: ...
def nH_B()->Nat: ...
def nsh_B()->Nat: ...
def mF_B()->Nat: ...
def kv_B(i:Nat)->Nat: ...
def ko_B(i:Nat)->Nat: ...
def kj_B(i:Nat)->Nat: ...
def xm_B(i:Nat)->Nat: ...
def xx_B(i:Nat)->Nat: ...
def xo_B(i:Nat)->Nat: ...
def ty_B(i:Nat)->Nat: ...
def kx_B(i:Nat)->Nat: ...
def kh_B(i:Nat)->Nat: ...
def kw_B(i:Nat)->Nat: ...
def gu_B(i:Nat)->Nat: ...
def xu_B(i:Nat,j:Nat)->Nat: ...
def xv_B(i:Nat,j:Nat)->Nat: ...
def xp_B(i:Nat,j:Nat)->Nat: ...
def fl_B(i:Nat,j:Nat)->Nat: ...
def fn_B(i:Nat,j:Nat)->Nat: ...
def fd_B(i:Nat,j:Nat)->Nat: ...
def xn_B(i:Nat)->Nat: ...
def ol_B(i:Nat)->Nat: ...
def oc_B(i:Nat)->Nat: ...
def yb_B(i:Nat)->Real: ...
def yz_B(i:Nat)->Real: ...
def kap_B(i:Nat)->Real: ...
def co_B(i:Nat)->Real: ...
def ya_B(i:Nat,j:Nat)->Real: ...
def CC_B(i:Nat,j:Nat)->Real: ...
def KI_B(i:Nat,j:Nat)->Nat: ...
dl_B=kap_B(1)-kap_B(2)
def Cn_B(c:Nat)->Real:
    return 0 if c==0 else 2.507 if c==1 else -2.507
def nj_B(o:Nat)->Nat:
    return 1 if o==0 else nV()+2
def nc_B(o:Nat)->Nat:
    return 3 if o==1 else 1
@table(5,3)
def oZ_B(o:Nat,c:Nat)->Real:
    return ((4 if c==0 else 1) if o==1 else 6)/0.99998128
@table(5,3)
def oC_B(o:Nat,c:Nat)->Real:
    return Cn_B(c if o==1 else o-2)
def na_B(o:Nat,j:Nat)->Nat:
    return 2 if j==0 else 1 if j==1 else nc_B(o)
def ak_B(v:Nat,o:Nat,j:Nat,c:Nat)->Real:
    return ((1 if c==0 else 0) if o==0 else kap_B(min(o,2))+yb_B(v) if c==0 else -2*yb_B(v)**2) if j==0 else 1 if j==1 else -oZ_B(o,c)*vc(j-2)*exp(-(yb_B(v)*va(j-2)/(yb_B(v)+va(j-2)))*(yz_B(v)-oC_B(o,c))**2)
def ap_B(v:Nat,j:Nat)->Real:
    return yb_B(v) if j<2 else yb_B(v)+va(j-2)
def ac_B(v:Nat,o:Nat,j:Nat,c:Nat)->Real:
    return yz_B(v) if j<2 else (yb_B(v)*yz_B(v)+va(j-2)*oC_B(o,c))/(yb_B(v)+va(j-2))
def aw_B(j:Nat,c:Nat)->Nat:
    return 2*c if j==0 else 0
@table(nK_B(),3)
def tk_B(k:Nat,c:Nat)->Real:
    return ak_B(kv_B(k),ko_B(k),kj_B(k),c)
@table(nK_B(),3)
def tc_B(k:Nat,c:Nat)->Real:
    return ac_B(kv_B(k),ko_B(k),kj_B(k),c)
@table(nK_B())
def tp_B(k:Nat)->Real:
    return ap_B(kv_B(k),kj_B(k))
def Zf_B(k:Nat,l:Nat)->Real:
    p=tp_B(k)+tp_B(l)
    e=-(tp_B(k)*tp_B(l)/p)
    return sum(tk_B(k,c)*sum(exp(e*(tc_B(k,c)-tc_B(l,d))**2)*tk_B(l,d) for d in range(na_B(ko_B(l),kj_B(l)))) for c in range(na_B(ko_B(k),kj_B(k))))*sqrt(pi/p)
def Z1_B(k:Nat,l:Nat)->Real:
    return sum(tk_B(k,c)*qm_overlap(ap_B(kv_B(k),kj_B(k)),tc_B(k,c),aw_B(kj_B(k),c),ap_B(kv_B(l),kj_B(l)),tc_B(l,d),aw_B(kj_B(l),d))*tk_B(l,d) for c in range(na_B(ko_B(k),kj_B(k))) for d in range(na_B(ko_B(l),kj_B(l))))
@table(nK_B(),nK_B())
def Zu_B(k:Nat,l:Nat)->Real:
    return 0 if k+40<l else Z1_B(k,l) if kj_B(k)==0 or kj_B(l)==0 else Zf_B(k,l)
def bk_B(m:Nat,a:Real,j:Nat,c:Nat)->Real:
    return (2*a*(real(m)+1) if c==0 else -2*a**2) if j==1 else 1
def bp_B(a:Real,j:Nat)->Real:
    return a if j<2 else a+va(j-2)
@table(nM_B(),nU_B(),nU_B(),nV()+2,nV()+2)
def UU_B(m:Nat,u:Nat,w:Nat,j:Nat,k:Nat)->Real:
    return sum(bk_B(m,ya_B(m,u),j,c)*U1(m,c+d,bp_B(ya_B(m,u),j)+bp_B(ya_B(m,w),k))*bk_B(m,ya_B(m,w),k,d) for c in range(2 if j==1 else 1) for d in range(2 if k==1 else 1))
def XG_B(x:Nat,y:Nat)->Real:
    m=xm_B(x)
    z=xx_B(x)
    k=KI_B(xv_B(m,z),xp_B(m,z))
    l=KI_B(xv_B(m,y),xp_B(m,y))
    u=xu_B(m,z)
    w=xu_B(m,y)
    return sum(UU_B(m,u,w,i,j)*Z1_B(k+i,l+j) for i in range(nj_B(xp_B(m,z))) for j in range(nj_B(xp_B(m,y))))
@table(nX_B(),nt_B())
def XU_B(x:Nat,y:Nat)->Real:
    m=xm_B(x)
    z=xx_B(x)
    k=KI_B(xv_B(m,z),xp_B(m,z))
    l=KI_B(xv_B(m,y),xp_B(m,y))
    u=xu_B(m,z)
    w=xu_B(m,y)
    return 0 if k<l or xn_B(m)<=y else sum(UU_B(m,u,w,i,j)*Zu_B(k+i,l+j) for i in range(nj_B(xp_B(m,z))) for j in range(nj_B(xp_B(m,y))))
@table(nM_B(),nt_B())
def Kx_B(m:Nat,x:Nat)->Nat:
    return KI_B(xv_B(m,x),xp_B(m,x))
@table(nX_B(),mF_B())
def XH_B(x:Nat,f:Nat)->Real:
    return sum(co_B(fd_B(xm_B(x),f)+k)*(XU_B(xo_B(xm_B(x))+(fl_B(xm_B(x),f)+k),xx_B(x)) if Kx_B(xm_B(x),xx_B(x))<Kx_B(xm_B(x),fl_B(xm_B(x),f)+k) else XU_B(x,fl_B(xm_B(x),f)+k)) for k in range(fn_B(xm_B(x),f)))
@table(nM_B(),mF_B(),mF_B())
def GR_B(m:Nat,f:Nat,g:Nat)->Real:
    return sum(co_B(fd_B(m,f)+k)*XH_B(xo_B(m)+(fl_B(m,f)+k),g) for k in range(fn_B(m,f)))
def GI_B(s:Nat,f:Nat,t:Nat,g:Nat)->Real:
    return GR_B(mo(s),f,g) if s==t else 0
def snd_B(m:Nat,f:Nat,g:Nat,o:Nat)->Nat:
    return 1 if m<nM_B() and f<mF_B() and g<mF_B() and fn_B(m,g)==fn_B(m,f) and fd_B(m,g)==fd_B(m,f) and all(xp_B(m,fl_B(m,f)+k)==0 and xp_B(m,fl_B(m,g)+k)==o and xu_B(m,fl_B(m,g)+k)==xu_B(m,fl_B(m,f)+k) and xv_B(m,fl_B(m,g)+k)==xv_B(m,fl_B(m,f)+k) for k in range(fn_B(m,f))) else 0
NC_B=n_B()+3*nH_B()
def ww_B(l:Nat)->Real:
    return 0 if l<n_B() else 2/3 if l<n_B()+nH_B() else 1/6
@table(NC_B,NC_B)
def Sv_B(j:Nat,l:Nat)->Real:
    return (1 if j==l else 0)-GI_B(ty_B(l),kx_B(l),ty_B(j),kw_B(j))
@table(NC_B,NC_B)
def Sx_B(l:Nat,k:Nat)->Real:
    return GI_B(ty_B(l),kx_B(l),ty_B(k),kx_B(k))
@table(NC_B,NC_B)
def Cg_B(i:Nat,l:Nat)->Real:
    return CC_B(oc_B(i),ol_B(l)) if ty_B(i)==ty_B(l) else 0
@table(NC_B,NC_B)
def Sy_B(j:Nat,l:Nat)->Real:
    return 2*Sv_B(j,l)+(2*GI_B(ty_B(l),kx_B(l),ty_B(j),kh_B(j))-sum(Cg_B(j,k)*Sx_B(l,k) for k in range(NC_B)))/dl_B
@table(NC_B,NC_B)
def Sw_B(j:Nat,l:Nat)->Real:
    return ww_B(l)*Sv_B(j,l)
assert all(0<ya_B(m,xu_B(m,x)) and 0<yb_B(xv_B(m,x)) and xm_B(xo_B(m)+x)==m and xx_B(xo_B(m)+x)==x and all(kv_B(KI_B(xv_B(m,x),xp_B(m,x))+j)==xv_B(m,x) and ko_B(KI_B(xv_B(m,x),xp_B(m,x))+j)==xp_B(m,x) and kj_B(KI_B(xv_B(m,x),xp_B(m,x))+j)==j for j in range(nj_B(xp_B(m,x)))) for m in range(nM_B()) for x in range(xn_B(m)))
assert all(fl_B(m,f)+fn_B(m,f)<=xn_B(m) for m in range(nM_B()) for f in range(mF_B()))
assert all(kx_B(i)<mF_B() and snd_B(mo(ty_B(i)),kw_B(i),kh_B(i),1)==1 for i in range(NC_B))
assert all(all(snd_B(mo(ty_B(n_B()+c*nH_B()+i)),gu_B(n_B()+c*nH_B()+i),kx_B(n_B()+c*nH_B()+i),c+2)==1 for i in range(nH_B())) and psd(nH_B(),lambda i,j:-GI_B(ty_B(n_B()+c*nH_B()+i),kx_B(n_B()+c*nH_B()+i),ty_B(n_B()+c*nH_B()+j),gu_B(n_B()+c*nH_B()+j))-(1 if i==j else 0)) for c in range(3))
assert sum(nsh_B()-l for l in range(nsh_B()) for k in range(2*l+1))<=nH_B() and 0.0054*oZ_B(2,0)+0.994*(1.0021/0.994*oZ_B(2,0)/(real(nsh_B())+1))**2/2<=kap_B(2) and 0<dl_B
assert all(fn_B(mo(ty_B(p)),kx_B(p))==ln_B(p)*2 and all(ut_B(pu_B(lo_B(p)+k//2))==ty_B(p) and xp_B(mo(ty_B(p)),fl_B(mo(ty_B(p)),kx_B(p))+k)==0 and ya_B(mo(ty_B(p)),xu_B(mo(ty_B(p)),fl_B(mo(ty_B(p)),kx_B(p))+k))==ua_B(pu_B(lo_B(p)+k//2)) and yb_B(xv_B(mo(ty_B(p)),fl_B(mo(ty_B(p)),kx_B(p))+k))==vb_B(pv_B(lo_B(p)+k//2)) and yz_B(xv_B(mo(ty_B(p)),fl_B(mo(ty_B(p)),kx_B(p))+k))==sg(k%2)*vz_B(pv_B(lo_B(p)+k//2)) and co_B(fd_B(mo(ty_B(p)),kx_B(p))+k)==C_B(p,k//2)*sg(vp_B(pv_B(lo_B(p)+k//2))*(k%2)) for k in range(ln_B(p)*2)) for p in range(n_B()))
assert psd(n_B(),lambda p,q:(1 if p==q else 0)-Sx_B(p,q))
assert psd(NC_B,lambda i,j:GI_B(ty_B(i),kh_B(i),ty_B(j),kw_B(j))-GI_B(ty_B(i),kh_B(i),ty_B(j),kh_B(j))/dl_B-((MM_B(i,j)/0.99998128 if j<n_B() else 0) if i<n_B() else 0)+sum(Cg_B(i,l)*Sy_B(j,l)-Sv_B(i,l)*Sw_B(j,l) for l in range(NC_B)))
assert nV()<38

assert 0.182483<=-1+(4*(-0.99998752*kap_A(1))+Elo_A()-0.000006)-Eup_B()
assert 2*Eup_H()+Eup_A()-(6*(-0.99998128*kap_B(1))+Elo_B()-0.000015+8.5/2.507)<=0.318569
```

The certificate's arrays, by value or by size: va: 30; vc: 30; nV = 30; qa = [0.0, 1e-18, 0.004596, 0.02039, 0.08409, 0.3204, 1.098, 3.352, 10.28, 35.78, 140.5, 606.0, 2845.0]; qc: 13; nq = 12; eA_H: 13 × 1 × 1; es_H = [[0.0], [0.0], [0.0], [0.0], [0.0], [0.0], [0.0], [0.0], [0.0], [0.0], [0.0], [0.0], [0.0]]; ec_H: 13; en_H = 13; Eup_H = -0.49999629144748947; eA_A: 160 × 4 × 4; es_A: 160 × 4; ec_A: 160; en_A = 160; Eup_A = -14.667122517302175; eA_B: 148 × 6 × 6; es_B: 148 × 6; ec_B: 148; en_B = 148; Eup_B = -15.892442864659534; swp_A: 3020; n_A = 535; nA_A = 6; nO_A = 2; NB_A = 36; NOp_A = 5640; NPo_A = 192; kr_A = [535, 114, 2, 6]; ki_A = [2, 6, 535, 114]; opf_A: 5640; opp_A: 5640; opq_A: 5640; nkd_A: 4 × 36; labd_A: 4 × 535 × 535; opi_A: 4 × 535 × 535; eps_A = 0.019206619478661754; Elo_A = -13.72995270580726; tq_A = [0.0, 0.0, 0.09909256793639655, 0.0]; LG_A: 5640 × 84; MM_A: 535 × 535; LD_A: 4 × 36 × 700; ZC_A: 4 × 535 × 535; nwd_A = [121, 121, 121, 121, 121, 121, 0, 121, 121, 121, 121, 121, 121, 0, 1125]; nod_A = [1125, 1954, 2715, 1954, 1832, 2715, 0, 1125, 1954, 2715, 1954, 2594, 2715, 0, 3843]; jpd_A = [0, 0, 0, 1, 1, 0, 0, 1, 1, 0, 0, 1, 1, 0, 0, 0, 0, 1, 1, 0, 0, 0, 0]; wud_A: 15 × 1125; wvd_A: 15 × 1125; wld_A: 23 × 1125; oud_A: 15 × 3843; ovd_A: 15 × 3843; wrd_A: 23 × 1125 × 225; wsd_A: 23 × 1125 × 225; iwd_A: 23 × 535 × 535; ied_A: 23 × 535 × 535; oid_A: 15 × 123 × 123; cn_A: 535; cq_A: 535 × 49; ci_A: 535 × 535; rn_A: 8 × 562; rq_A: 8 × 562 × 442; ri_A: 8 × 562 × 562; ucl_A: 3 × 6 × 6; cls_A: 76; np_A = 535; nu_A = 123; nv_A = 36; nz_A = 666; NS_A = 3016; NG_A = 3020; nblk_A = 8; bmx_A = 562; ut_A: 123; pu_A: 535; pv_A: 535; vp_A = [0, 0, 0, 0, 0, 0, 0, 0, 0, 0, 0, 0, 0, 0, 0, 0, 0, 0, 0, 0, 0, 1, 1, 1, 1, 1, 1, 1, 1, 1, 1, 1, 1, 1, 1, 0]; lo_A: 535; ln_A: 535; z1_A: 666; z2_A: 666; ….

The calls to `show` printed:

```text
[-4.000001106703174263686000e-6 +/- 9.75e-32]
[-0.01152073046536962885788771 +/- 1.37e-27]
[-0.1564702401217128391850764 +/- 3.41e-26]
[-13.72995270480725861804883 +/- 3.53e-24]
[-17.42617473897115045928324 +/- 3.93e-24]
```

## Proof

Comments that start with `-->` or `/->` are Lean's own output: what is new in the first goal and its hypotheses before the next tactic, apart from very long entries. In them, … is a subterm that hasn't changed since that goal or hypothesis was last shown.

```lean
-- Left out here: 1482 repetitive declarations (Config, unit, unitOf, …, green₁).
section
noncomputable section
namespace W
open QM Numerics Finset ComplexConjugate
def cz (x : Space) : ℂ := ⟨x 0, x 1⟩
lemma sep (A : ℂ → ℝ) (B : ℝ → ℝ) : ∫ x : Space, A (cz x) * B (x 2) = (∫ z, A z) * ∫ z, B z := …  -- left out, as it's proved elsewhere
lemma nsq (x : Space) : ‖x‖^2 = ‖cz x‖^2 + x 2^2 := by
  simp [EuclideanSpace.norm_sq_eq, Fin.sum_univ_three, Complex.sq_norm, cz]; ring
def G2 (p : ℝ) (z : ℂ) : ℝ := Real.exp (-p*‖z‖^2)
lemma G2_add (p q z) : G2 (p+q) z = G2 p z * G2 q z := by simp only [G2, ← Real.exp_add]; congr 1; ring
def gm (a b : ℕ) (p : ℝ) (z : ℂ) : ℂ := z^a * conj z^b * G2 p z
lemma gm_int (a b) {p} (hp : 0<p) : Integrable (gm a b p) := by
  have : Trial fun z : ℂ => ‖z‖^a*‖z‖^b*Real.exp (-p*‖z‖^2) := by fun_prop (disch := positivity)
  refine this.integrable.mono' (Continuous.aestronglyMeasurable (by unfold gm G2; fun_prop)) (.of_forall fun z => ?_)
  --> z : ℂ  ⊢ ‖gm a b p z‖ ≤ ‖z‖ ^ a * ‖z‖ ^ b * Real.exp (-p * ‖z‖ ^ 2)
  simp [gm, G2, -Complex.ofReal_exp]
def mu (a : ℕ) (p : ℝ) : ℝ := Real.pi*a.factorial/p^(a+1)
lemma gm_eq (a b) {p} (hp : 0<p) : ∫ z, gm a b p z = ((if a=b then mu a p else 0 : ℝ) : ℂ) := by
  split_ifs with h
  --> h : a = b  ⊢ ∫ (z : ℂ), gm a b p z = ↑(mu a p)
  · subst h
    --> ⊢ ∫ (z : ℂ), gm a a p z = ↑(mu a p)
    have this (z) : gm a a p z = ((‖z‖^((2*a:ℕ):ℝ) * Real.exp (-p*‖z‖^(2:ℝ)) : ℝ):ℂ) := by
      rw [gm, ← mul_pow, Complex.mul_conj', Real.rpow_natCast]; /-> ⊢ (↑‖z‖ ^ 2) ^ a * ↑(G2 p z) = ↑(‖z‖ ^ (2 * a) * Real.exp (-p * ‖z‖ ^ 2)) -/ simp [G2, pow_mul]
    simp only [this]
    --> ⊢ ∫ (z : ℂ), ↑(‖z‖ ^ ↑(2 * a) * Real.exp (-p * ‖z‖ ^ 2)) = ↑(mu a p)
    rw [integral_complex_ofReal, Complex.integral_rpow_mul_exp_neg_mul_rpow (by norm_num) (by linarith [(2*a).cast_nonneg (α:=ℝ)]) hp]
    --> ⊢ ↑(2 * Real.pi / 2 * p ^ (-(↑(2 * a) + 2) / 2) * Real.Gamma ((↑(2 * a) + 2) / 2)) = ↑(mu a p)
    congr 1
    --> ⊢ 2 * Real.pi / 2 * p ^ (-(↑(2 * a) + 2) / 2) * Real.Gamma ((↑(2 * a) + 2) / 2) = mu a p
    rw [neg_div, show (((2*a:ℕ):ℝ)+2)/2 = a+1 by push_cast; ring, Real.Gamma_nat_eq_factorial, Real.rpow_neg hp.le, ← Nat.cast_succ, Real.rpow_natCast, mu]
    --> ⊢ 2 * Real.pi / 2 * (p ^ a.succ)⁻¹ * ↑a.factorial = Real.pi * ↑a.factorial / p ^ (a + 1)
    simp only [Nat.succ_eq_add_one]; /-> ⊢ 2 * Real.pi / 2 * (p ^ (a + 1))⁻¹ * ↑a.factorial = Real.pi * ↑a.factorial / p ^ (a + 1) -/ ring
  --> h : ¬a = b  ⊢ ∫ (z : ℂ), gm a b p z = ↑0
  · let w := Circle.exp (Real.pi/(a-b))
    have hw : (w:ℂ)^a * conj (w:ℂ)^b = -1 := by
      have : (a:ℂ)-b ≠ 0 := sub_ne_zero.2 (by exact_mod_cast h)
      simp only [w, Circle.coe_exp, ← Complex.exp_conj, ← Complex.exp_nat_mul, ← Complex.exp_add, map_mul, Complex.conj_ofReal, Complex.conj_I]
      --> ⊢ Complex.exp (↑a * (↑(Real.pi / (↑a - ↑b)) * Complex.I) + ↑b * (↑(Real.pi / (↑a - ↑b)) * -Complex.I)) = -1
      rw [← Complex.exp_pi_mul_I]; congr 1; push_cast; field_simp; /-> ⊢ ↑a + -↑b = ↑a - ↑b -/ ring
    have e := (rotation w).measurePreserving.integral_comp (rotation w).toHomeomorph.measurableEmbedding (gm a b p)
    --> e : ∫ (x : ℂ), gm a b p ((rotation w) x) ∂volume = ∫ (y : ℂ), gm a b p y ∂volume
    have this (z) : gm a b p (rotation w z) = -gm a b p z := by
      simp only [gm, G2, LinearIsometryEquiv.norm_map]; simp only [rotation_apply, map_mul, mul_pow]; /-> ⊢ ↑w ^ a * z ^ a * ((starRingEnd ℂ) ↑w ^ b * (starRingEnd ℂ) z ^ b) * ↑(Real.exp (-p * ‖z‖ ^ 2)) = -(z ^ a * (starRingEnd ℂ) z ^ b * ↑(Real.exp (-p * ‖z‖ ^ 2))) -/ grind
    simp only [this, integral_neg] at e
    --> e : -∫ (a_1 : ℂ), gm a b p a_1 ∂volume = ∫ (a_1 : ℂ), gm a b p a_1 ∂volume
    push_cast; /-> ⊢ ∫ (z : ℂ), gm a b p z = 0 -/ linear_combination -e/2
def Hs (f : ℂ → ℂ) (v : ℂ) := Integrable f ∧ ∫ z, f z = v
lemma Hs.sum {s : Finset ℕ} {f : ℕ → ℂ → ℂ} {v : ℕ → ℂ} (h : ∀ i, Hs (f i) (v i)) : Hs (fun z => ∑ i ∈ s, f i z) (∑ i ∈ s, v i) :=
  ⟨integrable_finsetSum _ fun i _ => (h i).1, by rw [integral_finsetSum _ fun i _ => (h i).1]; /-> ⊢ ∑ i ∈ s, ∫ (a : ℂ), f i a = ∑ i ∈ s, v i -/ simp only [(h _).2]⟩
lemma Hs.mul {f v} (c) (h : Hs f v) : Hs (fun z => c*f z) (c*v) := ⟨h.1.const_mul c, by rw [integral_const_mul, h.2]⟩
lemma Hs.cg {f v g w} (h : Hs f v) (a : ∀ z, g z = f z) (b : w = v) : Hs g w := by rwa [funext a, b]
lemma hgm (a b) {p} (hp : 0<p) : Hs (gm a b p) ((if a=b then mu a p else 0 : ℝ) : ℂ) := ⟨gm_int a b hp, gm_eq a b hp⟩
lemma conv (c d : ℕ) {q g : ℝ} (hq : 0<q+g) (z : ℂ) : Hs (fun w => gm c d q w * G2 g (z-w))
    (∑ i ∈ range ((c+d)/2+1), ((c.choose i*d.choose i*mu i (q+g)*(g/(q+g))^(c-i+(d-i)) : ℝ):ℂ) * gm (c-i) (d-i) (q*(g/(q+g))) z) := by
  set l := g/(q+g) with hl
  --> ⊢ Hs … (∑ i ∈ range ((c + d) / 2 + 1), ↑(… * l ^ (c - i + (d - i))) * gm (c - i) (d - i) (q * l) z)
  have e (w) : (G2 q (w+l*z):ℂ) * G2 g (z-(w+l*z)) = G2 (q+g) w * G2 (q*l) z := by
    norm_cast; simp only [G2, ← Real.exp_add]; congr 1
    --> ⊢ -q * ‖w + ↑l * z‖ ^ 2 + -g * ‖z - (w + ↑l * z)‖ ^ 2 = -(q + g) * ‖w‖ ^ 2 + -(q * l) * ‖z‖ ^ 2
    simp only [Complex.sq_norm, Complex.normSq_apply, Complex.add_re, Complex.add_im, Complex.sub_re, Complex.sub_im, Complex.re_ofReal_mul, Complex.im_ofReal_mul]
    --> ⊢ -q * ((w.re + l * z.re) * (w.re + l * z.re) + (w.im + l * z.im) * (w.im + l * z.im)) + -g * ((z.re - (w.re + l * z.re)) * (z.re - (w.re + l * z.re)) + (z.im - (w.im + l * z.im)) * (z.im - (w.im + l * z.im))) = -(q + g) * (w.re * w.re + w.im * w.im) + -(q * l) * (z.re * z.re + z.im * z.im)
    rw [hl]; field_simp; /-> ⊢ -(q * ((w.re * (q + g) + g * z.re) ^ 2 + ((q + g) * w.im + g * z.im) ^ 2)) + -(g * (((q + g) * z.re - (w.re * (q + g) + g * z.re)) ^ 2 + ((q + g) * z.im - ((q + g) * w.im + g * z.im)) ^ 2)) = (q + g) * (-((q + g) ^ 2 * (w.re ^ 2 + w.im ^ 2)) + -(q * g * (z.re ^ 2 + z.im ^ 2))) -/ ring
  clear_value l
  suffices h : Hs (fun w => gm c d q (w+l*z) * G2 g (z-(w+l*z))) _ from
    ⟨by simpa using h.1.comp_sub_right (l*z), (integral_add_right_eq_self _ (l*z)).symm.trans h.2⟩
  --> ⊢ Hs (fun w => gm c d q (w + ↑l * z) * ↑(G2 g (z - (w + ↑l * z)))) …
  refine (Hs.sum (s:=range (c+1)) fun i => Hs.sum (s:=range (d+1)) fun j => (hgm i j hq).mul (c.choose i*d.choose j*l^(c-i+(d-j))*gm (c-i) (d-j) (q*l) z)).cg (fun w => ?_) ?_
  --> w : ℂ
  --> ⊢ … = ∑ i ∈ range (c + 1), ∑ i_1 ∈ range (d + 1), ↑(c.choose i) * ↑(d.choose i_1) * ↑l ^ (c - i + (d - i_1)) * gm (c - i) (d - i_1) (q * l) z * gm i i_1 (q + g) w
  · rw [gm, mul_assoc, e, map_add, add_pow, add_pow, sum_mul_sum]; simp only [sum_mul]
    --> ⊢ ∑ x ∈ range (c + 1), ∑ i ∈ range (d + 1), w ^ x * (↑l * z) ^ (c - x) * ↑(c.choose x) * ((starRingEnd ℂ) w ^ i * (starRingEnd ℂ) (↑l * z) ^ (d - i) * ↑(d.choose i)) * (↑(G2 (q + g) w) * ↑(G2 (q * l) z)) = …
    refine sum_congr rfl fun i _ => sum_congr rfl fun j _ => ?_
    --> i : ℕ;  x✝¹ : i ∈ range (c + 1);  j : ℕ;  x✝ : j ∈ range (d + 1)
    --> ⊢ w ^ i * (↑l * z) ^ (c - i) * ↑(c.choose i) * ((starRingEnd ℂ) w ^ j * (starRingEnd ℂ) (↑l * z) ^ (d - j) * ↑(d.choose j)) * (↑(G2 (q + g) w) * ↑(G2 (q * l) z)) = ↑(c.choose i) * ↑(d.choose j) * ↑l ^ (c - i + (d - j)) * gm (c - i) (d - j) (q * l) z * gm i j (q + g) w
    simp only [gm, map_mul, Complex.conj_ofReal]; /-> ⊢ … * ((starRingEnd ℂ) w ^ j * (↑l * (starRingEnd ℂ) z) ^ (d - j) * ↑(d.choose j)) * (↑(G2 (q + g) w) * ↑(G2 (q * l) z)) = … * (z ^ (c - i) * (starRingEnd ℂ) z ^ (d - j) * ↑(G2 (q * l) z)) * (w ^ i * (starRingEnd ℂ) w ^ j * ↑(G2 (q + g) w)) -/ ring
  --> ⊢ ∑ i ∈ range ((c + d) / 2 + 1), … = ∑ i ∈ range (c + 1), ∑ i_1 ∈ range (d + 1), ↑(c.choose i) * ↑(d.choose i_1) * ↑l ^ (c - i + (d - i_1)) * gm (c - i) (d - i_1) (q * l) z * ↑(if i = i_1 then mu i (q + g) else 0)
  · simp only [apply_ite Complex.ofReal, Complex.ofReal_zero, mul_ite, mul_zero, sum_ite_eq, sum_ite_mem]
    --> ⊢ … = ∑ i ∈ range (c + 1) ∩ range (d + 1), ↑(c.choose i) * ↑(d.choose i) * ↑l ^ (c - i + (d - i)) * gm (c - i) (d - i) (q * l) z * ↑(mu i (q + g))
    symm; apply sum_subset_zero_on_sdiff
    --> ⊢ range (c + 1) ∩ range (d + 1) ⊆ range ((c + d) / 2 + 1)
    · intro i; simp only [mem_inter, mem_range]; /-> i : ℕ  ⊢ i < c + 1 ∧ i < d + 1 → i < (c + d) / 2 + 1 -/ omega
    --> ⊢ ∀ x ∈ range ((c + d) / 2 + 1) \ (range (c + 1) ∩ range (d + 1)), ↑(↑(c.choose x) * ↑(d.choose x) * mu x (q + g) * l ^ (c - x + (d - x))) * gm (c - x) (d - x) (q * l) z = 0
    · intro i hi; have : c< i ∨ d< i := by simp only [mem_sdiff, mem_inter, mem_range] at hi; /-> i : ℕ;  hi : i < (c + d) / 2 + 1 ∧ ¬(i < c + 1 ∧ i < d + 1) -/ omega
      --> i : ℕ;  hi : i ∈ range ((c + d) / 2 + 1) \ (range (c + 1) ∩ range (d + 1))
      --> ⊢ ↑(↑(c.choose i) * ↑(d.choose i) * mu i (q + g) * l ^ (c - i + (d - i))) * gm (c - i) (d - i) (q * l) z = 0
      rcases this with h|h <;> simp [Nat.choose_eq_zero_of_lt h]
    --> ⊢ ∀ x ∈ range (c + 1) ∩ range (d + 1), ↑(c.choose x) * ↑(d.choose x) * ↑l ^ (c - x + (d - x)) * gm (c - x) (d - x) (q * l) z * ↑(mu x (q + g)) = ↑(↑(c.choose x) * ↑(d.choose x) * mu x (q + g) * l ^ (c - x + (d - x))) * gm (c - x) (d - x) (q * l) z
    · intro i _; push_cast; /-> i : ℕ;  a✝ : i ∈ range (c + 1) ∩ range (d + 1)  ⊢ ↑(c.choose i) * ↑(d.choose i) * ↑l ^ (c - i + (d - i)) * gm (c - i) (d - i) (q * l) z * ↑(mu i (q + g)) = ↑(c.choose i) * ↑(d.choose i) * ↑(mu i (q + g)) * ↑l ^ (c - i + (d - i)) * gm (c - i) (d - i) (q * l) z -/ ring
def om (t : ℕ) : ℂ := if t=0 ∨ t%2=1 then 1 else Complex.I
def Hh (t : ℕ) (z : ℂ) : ℝ := (om t * z^mo t).re
lemma Hh_eq (t z) : (Hh t z : ℂ) = ∑ e ∈ range 2, Complex.I^phs t e/2 * (z^ea t e * conj z^eb t e) := by
  rw [Hh, Complex.re_eq_add_conj]; simp [sum_range_succ, phs, ea, eb, om]; /-> ⊢ ((if t = 0 ∨ t % 2 = 1 then z ^ mo t else Complex.I * z ^ mo t) + (starRingEnd ℂ) (if t = 0 ∨ t % 2 = 1 then z ^ mo t else Complex.I * z ^ mo t)) / 2 = (if t = 0 ∨ t % 2 = 1 then 1 else Complex.I) / 2 * z ^ mo t + (if t = 0 ∨ t % 2 = 1 then 1 else -Complex.I) / 2 * (starRingEnd ℂ) z ^ mo t -/ split_ifs <;> simp <;> ring
lemma HH (s t p z) : ((Hh s z * Hh t z * G2 p z:ℝ) : ℂ) = ∑ e ∈ range 2, ∑ f ∈ range 2, Complex.I^(phs s e+phs t f)/4 * gm (ea s e+ea t f) (eb s e+eb t f) p z := by
  push_cast; simp only [Hh_eq, sum_range_succ, sum_range_zero, gm]; ring
lemma gm_mul (a b c d p q z) : gm (a+c) (b+d) (p+q) z = gm a b p z * gm c d q z := by
  simp only [gm, G2_add]; push_cast; /-> ⊢ z ^ (a + c) * (starRingEnd ℂ) z ^ (b + d) * (↑(G2 p z) * ↑(G2 q z)) = z ^ a * (starRingEnd ℂ) z ^ b * ↑(G2 p z) * (z ^ c * (starRingEnd ℂ) z ^ d * ↑(G2 q z)) -/ ring
lemma eab (t e) : ea t e + eb t e = mo t := by unfold ea eb; /-> ⊢ ((if e = 0 then mo t else 0) + if e = 0 then 0 else mo t) = mo t -/ split_ifs <;> simp
lemma rei_eq (k) : (Complex.I^k).re = rei k := by
  rw [Complex.I_pow_eq_pow_mod, rei]; have := Nat.mod_lt k (show 0<4 by simp); interval_cases k%4 <;> simp
lemma U2_eq (s t u v) {p q g : ℝ} (hp : 0<p) (hq : 0<q) (hg : 0≤g) :
    ∫ z, Hh s z*Hh t z*G2 p z * ∫ w, Hh u w*Hh v w*G2 q w * G2 g (z-w) = U2 s t u v p q g := by
  have hQ : 0<q+g := by positivity
  have hP : 0<p+q*(g/(q+g)) := by positivity
  have i1 (z) := ((Hs.sum (s:=range 2) fun e => Hs.sum (s:=range 2) fun f => (conv (ea u e+ea v f) (eb u e+eb v f) hQ z).mul (Complex.I^(phs u e+phs v f)/4)).cg
    (g := fun w => ((Hh u w*Hh v w*G2 q w * G2 g (z-w):ℝ):ℂ)) (fun w => by rw [Complex.ofReal_mul, HH]; simp only [sum_mul, mul_assoc]) rfl).2
  have hd (e f) : ea u e+ea v f+(eb u e+eb v f) = mo u+mo v := by have := eab u e; have := eab v f; /-> this✝ : ea u e + eb u e = mo u;  this : ea v f + eb v f = mo v -/ omega
  simp only [hd, integral_complex_ofReal] at i1
  --> i1 : ∀ (z : ℂ), ↑(∫ (x : ℂ), Hh u x * Hh v x * G2 q x * G2 g (z - x)) = ∑ x ∈ range 2, ∑ x_1 ∈ range 2, Complex.I ^ (phs u x + phs v x_1) / 4 * ∑ x_2 ∈ range ((mo u + mo v) / 2 + 1), ↑(↑((ea u x + ea v x_1).choose x_2) * ↑((eb u x + eb v x_1).choose x_2) * mu x_2 (q + g) * (g / (q + g)) ^ (ea u x + ea v x_1 - x_2 + (eb u x + eb v x_1 - x_2))) * gm (ea u x + ea v x_1 - x_2) (eb u x + eb v x_1 - x_2) (q * (g / (q + g))) z
  have i2 := (Hs.sum (s:=range ((mo u+mo v)/2+1)) fun i => Hs.sum (s:=range 2) fun a => Hs.sum (s:=range 2) fun b => Hs.sum (s:=range 2) fun e => Hs.sum (s:=range 2) fun f =>
    let c := ea u a+ea v b; let d := eb u a+eb v b
    (hgm (ea s e+ea t f+(c-i)) (eb s e+eb t f+(d-i)) hP).mul (Complex.I^(phs s e+phs t f+phs u a+phs v b) * ((c.choose i*d.choose i*mu i (q+g)*(g/(q+g))^(c-i+(d-i))/16 : ℝ):ℂ))).cg
    (g := fun z => ((Hh s z*Hh t z*G2 p z * ∫ w, Hh u w*Hh v w*G2 q w * G2 g (z-w) :ℝ):ℂ)) (fun z => by
      --> z : ℂ  ⊢ (long)
      rw [Complex.ofReal_mul, i1, HH]; simp only [mul_sum]; simp only [sum_mul]
      symm; rw [sum_comm]; refine sum_congr rfl fun a _ => ?_
      --> a : ℕ;  x✝ : a ∈ range 2  ⊢ (long)
      rw [sum_comm]; repeat refine sum_congr rfl fun _ _ => ?_
      --> x✝⁶ : x✝⁷ ∈ range 2;  x✝⁴ : x✝⁵ ∈ range ((mo u + mo v) / 2 + 1);  x✝² : x✝³ ∈ range 2
      --> x✝ : x✝¹ ∈ range 2  ⊢ (long)
      rw [gm_mul, Complex.ofReal_div]; simp only [pow_add Complex.I, Complex.ofReal_ofNat]
      generalize Complex.ofReal _ = x; ring) rfl
  have := congrArg Complex.re i2.2
  simp only [integral_complex_ofReal, Complex.ofReal_re, Complex.re_sum, Complex.re_mul_ofReal, rei_eq] at this
  rw [this]; simp only [U2, ang, sum_mul, sum_div]
  refine sum_congr rfl fun i _ => sum_congr rfl fun a _ => sum_congr rfl fun b _ => sum_congr rfl fun e _ => sum_congr rfl fun f _ => ?_
  --> i : ℕ;  x✝⁴ : i ∈ range ((mo u + mo v) / 2 + 1);  a : ℕ;  x✝³ : a ∈ range 2;  b : ℕ
  --> x✝² : b ∈ range 2;  e : ℕ;  x✝¹ : e ∈ range 2;  f : ℕ;  x✝ : f ∈ range 2  ⊢ (long)
  have h1 := hd a b; have h2 := eab s e; have h3 := eab t f
  --> h1 : ea u a + ea v b + (eb u a + eb v b) = mo u + mo v;  h2 : ea s e + eb s e = mo s
  --> h3 : ea t f + eb t f = mo t  ⊢ (long)
  clear this i1 i2
  generalize ea u a+ea v b = c at *; generalize eb u a+eb v b = d at *
  --> c d : ℕ;  h1 : c + d = mo u + mo v  ⊢ (long)
  generalize g/(q+g) = l; generalize q+g = Q; generalize p+q*l = P
  --> l Q P : ℝ
  --> ⊢ (rei (phs s e + phs t f + phs u a + phs v b) * (↑(c.choose i) * ↑(d.choose i) * mu i Q * l ^ (c - i + (d - i)) / 16) * if ea s e + ea t f + (c - i) = eb s e + eb t f + (d - i) then mu (ea s e + ea t f + (c - i)) P else 0) = rei (phs s e + phs t f + phs u a + phs v b) * ang0 (ea s e + ea t f) (eb s e + eb t f) c d i * l ^ (mo u + mo v - 2 * i) / (P ^ ((mo s + mo t + mo u + mo v) / 2 - i + 1) * Q ^ (i + 1)) * pi16
  unfold ang0
  --> ⊢ … = (… * if ea s e + ea t f + c = eb s e + eb t f + d then ↑(c.choose i) * ↑(d.choose i) * ↑i.factorial * ↑(ea s e + ea t f + c - i).factorial else 0) * l ^ (mo u + mo v - 2 * i) / … * pi16
  by_cases h : c< i ∨ d< i
  --> h : c < i ∨ d < i
  · rcases h with h|h <;> simp [Nat.choose_eq_zero_of_lt h]
  --> h : ¬(c < i ∨ d < i)
  split_ifs <;> first | omega | skip
  --> h✝¹ : ea s e + ea t f + (c - i) = eb s e + eb t f + (d - i)
  --> h✝ : ea s e + ea t f + c = eb s e + eb t f + d
  --> ⊢ … * mu (ea s e + ea t f + (c - i)) P = … * (… * …) * l ^ (mo u + mo v - 2 * i) / … * pi16
  · rw [show c-i+(d-i) = mo u+mo v-2*i by omega, show (mo s+mo t+mo u+mo v)/2 = ea s e+ea t f+c by omega, show ea s e+ea t f+(c-i) = ea s e+ea t f+c-i by omega]
    --> ⊢ … * (… * l ^ (mo u + mo v - 2 * i) / 16) * mu (ea s e + ea t f + c - i) P = … / (P ^ (ea s e + ea t f + c - i + 1) * Q ^ (i + 1)) * pi16
    simp only [mu, pi16]; /-> ⊢ … * (↑(c.choose i) * ↑(d.choose i) * (Real.pi * ↑i.factorial / Q ^ (i + 1)) * l ^ (mo u + mo v - 2 * i) / 16) * (Real.pi * … / P ^ (ea s e + ea t f + c - i + 1)) = rei (phs s e + phs t f + phs u a + phs v b) * (↑(c.choose i) * ↑(d.choose i) * ↑i.factorial * ↑(ea s e + ea t f + c - i).factorial) * l ^ (mo u + mo v - 2 * i) / … * (Real.pi ^ 2 / 16) -/ ring
  --> h✝¹ : ¬ea s e + ea t f + (c - i) = eb s e + eb t f + (d - i)
  --> h✝ : ¬ea s e + ea t f + c = eb s e + eb t f + d
  --> ⊢ … * 0 = … * 0 * l ^ (mo u + mo v - 2 * i) / … * pi16
  · simp
lemma U2_zero {s t u v p q g} (h : angz s t u v = 0) : U2 s t u v p q g = 0 := by
  simp only [angz, sum_eq_zero_iff] at h
  --> h : ∀ i ∈ range ((mo u + mo v) / 2 + 1), (if ang s t u v i = 0 then 0 else 1) = 0
  simp only [U2]; rw [sum_eq_zero, zero_mul]; intro i hi
  --> i : ℕ;  hi : i ∈ range ((mo u + mo v) / 2 + 1)
  --> ⊢ ang s t u v i * (g / (q + g)) ^ (mo u + mo v - 2 * i) / ((p + q * (g / (q + g))) ^ ((mo s + mo t + mo u + mo v) / 2 - i + 1) * (q + g) ^ (i + 1)) = 0
  have : ang s t u v i = 0 := by simpa using h i hi
  simp [this]
lemma U1_eq (s t k : ℕ) {p} (hp : 0<p) : ∫ z, Hh s z*Hh t z*G2 p z*(‖z‖^2)^k = if s=t then U1 (mo s) k p else 0 := by
  have i2 := (Hs.sum (s:=range 2) fun e => Hs.sum (s:=range 2) fun f => (hgm (ea s e+ea t f+k) (eb s e+eb t f+k) hp).mul (Complex.I^(phs s e+phs t f)/4)).cg
    (g := fun z => ((Hh s z*Hh t z*G2 p z*(‖z‖^2)^k:ℝ):ℂ)) (fun z => by
      --> z : ℂ
      --> ⊢ ↑(Hh s z * Hh t z * G2 p z * (‖z‖ ^ 2) ^ k) = ∑ i ∈ range 2, ∑ i_1 ∈ range 2, Complex.I ^ (phs s i + phs t i_1) / 4 * gm (ea s i + ea t i_1 + k) (eb s i + eb t i_1 + k) p z
      rw [Complex.ofReal_mul, HH]; push_cast; simp only [sum_mul, ← Complex.mul_conj', gm]
      --> ⊢ ∑ x ∈ range 2, ∑ i ∈ range 2, Complex.I ^ (phs s x + phs t i) / 4 * (z ^ (ea s x + ea t i) * (starRingEnd ℂ) z ^ (eb s x + eb t i) * ↑(G2 p z)) * (z * (starRingEnd ℂ) z) ^ k = ∑ i ∈ range 2, ∑ i_1 ∈ range 2, … * (z ^ (ea s i + ea t i_1 + k) * (starRingEnd ℂ) z ^ (eb s i + eb t i_1 + k) * ↑(G2 p z))
      repeat refine sum_congr rfl fun _ _ => ?_
      --> x✝² : x✝³ ∈ range 2;  x✝ : x✝¹ ∈ range 2
      --> ⊢ Complex.I ^ (phs s x✝³ + phs t x✝¹) / 4 * (z ^ (ea s x✝³ + ea t x✝¹) * (starRingEnd ℂ) z ^ (eb s x✝³ + eb t x✝¹) * ↑(G2 p z)) * (z * (starRingEnd ℂ) z) ^ k = Complex.I ^ (phs s x✝³ + phs t x✝¹) / 4 * (z ^ (ea s x✝³ + ea t x✝¹ + k) * (starRingEnd ℂ) z ^ (eb s x✝³ + eb t x✝¹ + k) * ↑(G2 p z))
      ring) rfl
  --> i2 : Hs (fun z => ↑(Hh s z * Hh t z * G2 p z * (‖z‖ ^ 2) ^ k)) (∑ i ∈ range 2, ∑ i_1 ∈ range 2, Complex.I ^ (phs s i + phs t i_1) / 4 * ↑(if ea s i + ea t i_1 + k = eb s i + eb t i_1 + k then mu (ea s i + ea t i_1 + k) p else 0))
  have := congrArg Complex.re i2.2
  --> this : (∫ (z : ℂ), (fun z => ↑(Hh s z * Hh t z * G2 p z * (‖z‖ ^ 2) ^ k)) z).re = (∑ i ∈ range 2, ∑ i_1 ∈ range 2, Complex.I ^ (phs s i + phs t i_1) / 4 * ↑(if ea s i + ea t i_1 + k = eb s i + eb t i_1 + k then mu (ea s i + ea t i_1 + k) p else 0)).re
  simp only [integral_complex_ofReal, Complex.ofReal_re, Complex.re_sum, Complex.re_mul_ofReal, Complex.div_ofNat_re, rei_eq] at this
  --> this : ∫ (x : ℂ), Hh s x * Hh t x * G2 p x * (‖x‖ ^ 2) ^ k = ∑ x ∈ range 2, ∑ x_1 ∈ range 2, rei (phs s x + phs t x_1) / 4 * if ea s x + ea t x_1 + k = eb s x + eb t x_1 + k then mu (ea s x + ea t x_1 + k) p else 0
  rw [this]; clear this i2
  --> ⊢ (∑ x ∈ range 2, ∑ x_1 ∈ range 2, rei (phs s x + phs t x_1) / 4 * if ea s x + ea t x_1 + k = eb s x + eb t x_1 + k then mu (ea s x + ea t x_1 + k) p else 0) = if s = t then U1 (mo s) k p else 0
  have a : mo s = (s+1)/2 := rfl
  have b : mo t = (t+1)/2 := rfl
  by_cases h : mo t = mo s
  --> h : mo t = mo s
  · simp [sum_range_succ, ea, eb, h, phs, U1, mu]
    split_ifs <;> first | omega | (simp only [‹mo s = 0›]; simp [rei] <;> ring1) | (simp [rei] <;> ring1)
  --> h : ¬mo t = mo s
  · simp [sum_range_succ, ea, eb]; /-> ⊢ ((if mo s = 0 ∧ mo t = 0 then rei (phs s 0 + phs t 0) / 4 * mu (mo s + mo t + k) p else 0) + if mo s = mo t then rei (phs s 0 + phs t 1) / 4 * mu (mo s + k) p else 0) + ((if mo t = mo s then rei (phs s 1 + phs t 0) / 4 * mu (mo t + k) p else 0) + if 0 = mo s + mo t then rei (phs s 1 + phs t 1) / 4 * mu k p else 0) = if s = t then U1 (mo s) k p else 0 -/ split_ifs <;> first | omega | simp
def G1 (p A z : ℝ) : ℝ := Real.exp (-p*(z-A)^2)
lemma G1_mul {p q : ℝ} (h : 0<p+q) (A B z) : G1 p A z * G1 q B z = Real.exp (-(p*q/(p+q))*(A-B)^2) * G1 (p+q) ((p*A+q*B)/(p+q)) z := by
  simp only [G1, ← Real.exp_add]; congr 1; field_simp; ring
lemma G1_int {p q : ℝ} (h : 0<p+q) (A B) : ∫ z, G1 p A z * G1 q B z = G1 (p*q/(p+q)) A B * √(Real.pi/(p+q)) := by
  simp only [G1_mul h, integral_const_mul]; simp only [G1]
  rw [integral_sub_right_eq_self (fun z => Real.exp (-(p+q)*z^2)), integral_gaussian, ← neg_sub A B, neg_sq]
lemma G1_i {p q : ℝ} (h : 0<p+q) (A B) : Integrable fun z => G1 p A z * G1 q B z := by
  simp only [G1_mul h]; /-> ⊢ Integrable (fun z => Real.exp (-(p * q / (p + q)) * (A - B) ^ 2) * G1 (p + q) ((p * A + q * B) / (p + q)) z) volume -/ exact ((integrable_exp_neg_mul_sq h).comp_sub_right _).const_mul _
lemma Z2_eq {p q g : ℝ} (hp : 0<p) (hq : 0<q) (hg : 0≤g) (n) (a A b B : ℕ → ℝ) :
    ∫ z, (∑ i ∈ range n, a i*G1 p (A i) z) * ∫ w, (∑ i ∈ range n, b i*G1 q (B i) w) * G1 g z w =
    ∑ i ∈ range n, a i * ∑ j ∈ range n, b j * Z2 p (A i) q (B j) g := by
  have h1 : 0<q+g := by positivity
  have h2 : 0<p+q*g/(q+g) := by positivity
  simp only [sum_mul, mul_assoc, integral_finsetSum _ fun i _ => (G1_i h1 (B i) _).const_mul (b i), integral_const_mul, G1_int h1]
  --> ⊢ ∫ (z : ℝ), ∑ x ∈ range n, a x * (G1 p (A x) z * ∑ x ∈ range n, b x * (G1 (q * g / (q + g)) (B x) z * √(Real.pi / (q + g)))) = …
  simp only [← sum_mul, ← mul_assoc, integral_mul_const]
  --> ⊢ (∫ (a_1 : ℝ), (∑ i ∈ range n, a i * G1 p (A i) a_1) * ∑ i ∈ range n, b i * G1 (q * g / (q + g)) (B i) a_1) * √(Real.pi / (q + g)) = …
  rw [integral_sum_mul_sum _ _ a b fun i _ j _ => G1_i h2 _ _]
  --> ⊢ (∑ i ∈ range n, ∑ j ∈ range n, (a i * ∫ (x : ℝ), G1 p (A i) x * G1 (q * g / (q + g)) (B j) x) * b j) * √(Real.pi / (q + g)) = …
  simp only [sum_mul, mul_sum, G1_int h2]
  --> ⊢ ∑ x ∈ range n, ∑ i ∈ range n, a x * (G1 (p * (q * g / (q + g)) / (p + q * g / (q + g))) (A x) (B i) * √(Real.pi / (p + q * g / (q + g)))) * b i * √(Real.pi / (q + g)) = ∑ x ∈ range n, ∑ i ∈ range n, a x * (b i * Z2 p (A x) q (B i) g)
  refine sum_congr rfl fun i _ => sum_congr rfl fun j _ => ?_
  --> i : ℕ;  x✝¹ : i ∈ range n;  j : ℕ;  x✝ : j ∈ range n
  --> ⊢ a i * (G1 … (A i) (B j) * √(Real.pi / (p + q * g / (q + g)))) * b j * √(Real.pi / (q + g)) = a i * (b j * Z2 p (A i) q (B j) g)
  have e : Real.pi/√(p*q+g*(p+q)) = √(Real.pi/(p+q*g/(q+g))) * √(Real.pi/(q+g)) := by
    rw [← Real.sqrt_mul (by positivity)]; nth_rw 1 [← Real.sqrt_sq Real.pi_pos.le]; rw [← Real.sqrt_div (by positivity)]; congr 1; field_simp; /-> ⊢ p * (q + g) + q * g = p * q + g * (p + q) -/ ring
  rw [Z2, e, G1, show p*(q*g/(q+g))/(p+q*g/(q+g)) = p*q*g/(p*q+g*(p+q)) by field_simp; ring, ← neg_sub (A i), neg_sq]; /-> ⊢ a i * (Real.exp (-(p * q * g / (p * q + g * (p + q))) * (A i - B j) ^ 2) * √(Real.pi / (p + q * g / (q + g)))) * b j * √(Real.pi / (q + g)) = a i * (b j * (Real.exp (-(p * q * g / (p * q + g * (p + q))) * (A i - B j) ^ 2) * (√(Real.pi / (p + q * g / (q + g))) * √(Real.pi / (q + g))))) -/ ring
lemma sum_ext {a n : ℕ} (h : a ≤ n) (f : ℕ → ℝ) : ∑ i ∈ range n, (if i<a then f i else 0) = ∑ i ∈ range a, f i := by
  rw [← sum_filter]; congr 1; ext; simp; omega
def axis (c : ℝ) : Space := !₂[0,0,c]
@[fun_prop] lemma temp_Hh (t) : Tempered fun x => Hh t (cz x) := by
  unfold Hh; generalize om t = w
  --> w : ℂ  ⊢ Tempered fun x => (w * cz x ^ mo t).re
  induction mo t generalizing w with
  --> ⊢ Tempered fun x => (w * cz x ^ 0).re
  | zero => simp; /-> ⊢ Tempered fun x => w.re -/ fun_prop
  | succ n ih =>
    --> n : ℕ;  ih : ∀ (w : ℂ), Tempered fun x => (w * cz x ^ n).re
    --> ⊢ Tempered fun x => (w * cz x ^ (n + 1)).re
    have this (x) : (w*cz x^(n+1)).re = (w*cz x^n).re*x 0 + (w*Complex.I*cz x^n).re*x 1 := by rw [pow_succ]; simp [cz]; ring
    simp only [this]; /-> ⊢ Tempered fun x => (w * cz x ^ n).re * x.ofLp 0 + (w * Complex.I * cz x ^ n).re * x.ofLp 1 -/ exact ((ih _).mul (by fun_prop)).add ((ih _).mul (by fun_prop))
lemma ncz (x) : ‖cz x‖^2 = x 0^2+x 1^2 := by simp [Complex.sq_norm, cz]; ring
lemma cz_sub (x y) : cz (x-y) = cz x-cz y := rfl
lemma nax (x c) : ‖x-axis c‖^2 = ‖cz x‖^2+(x 2-c)^2 := by rw [nsq, ncz, ncz]; /-> ⊢ (x - axis c).ofLp 0 ^ 2 + (x - axis c).ofLp 1 ^ 2 + (x - axis c).ofLp 2 ^ 2 = x.ofLp 0 ^ 2 + x.ofLp 1 ^ 2 + (x.ofLp 2 - c) ^ 2 -/ simp [axis]
def pg (t : ℕ) (a b c : ℝ) (x : Space) : ℝ := Hh t (cz x) * G2 a (cz x) * G1 b c (x 2)
lemma trial_pg (t) {a b} (ha : 0<a) (hb : 0<b) (c) : Trial (pg t a b c) := by
  have hm : 0 < min a b := lt_min ha hb
  have h1 : Trial fun x : Space => Real.exp (-min a b*‖x-axis c‖^2) := Trial.gaussian (Proper.id.sub_const _) hm
  have h2 : Tempered fun x : Space => Real.exp (-(a-min a b)*(x 0^2+x 1^2) - (b-min a b)*(x 2-c)^2) :=
    Tempered.exp (C:=0) (by fun_prop) fun x => by nlinarith [min_le_left a b, min_le_right a b, sq_nonneg (x 0), sq_nonneg (x 1), sq_nonneg (x 2-c)]
  convert (h1.mul_tempered h2).mul_tempered (temp_Hh t) using 1
  --> ⊢ pg t a b c = fun x => Real.exp (-min a b * ‖x - axis c‖ ^ 2) * Real.exp (-(a - min a b) * (x.ofLp 0 ^ 2 + x.ofLp 1 ^ 2) - (b - min a b) * (x.ofLp 2 - c) ^ 2) * Hh t (cz x)
  ext x; rw [pg, mul_assoc, mul_comm]; simp only [G1, G2, ← Real.exp_add, nax, ncz]; congr 2; /-> x : Space  ⊢ -a * (x.ofLp 0 ^ 2 + x.ofLp 1 ^ 2) + -b * (x.ofLp 2 - c) ^ 2 = -min a b * (x.ofLp 0 ^ 2 + x.ofLp 1 ^ 2 + (x.ofLp 2 - c) ^ 2) + … -/ ring
end W
end
end

-- Module Two
section
noncomputable section
namespace W
open QM Numerics Finset
lemma sparse2 {n n' m : ℕ} (len : ℕ → ℕ) (R S iw ie : ℕ → ℕ → ℕ) (f : ℕ → ℕ → ℝ)
    (h1 : ∀ w< m, ∀ e<len w, R w e<n ∧ S w e<n' ∧ iw (R w e) (S w e) = w ∧ ie (R w e) (S w e) = e)
    (h2 : ∀ r<n, ∀ s<n', (iw r s< m ∧ ie r s<len (iw r s) ∧ R (iw r s) (ie r s) = r ∧ S (iw r s) (ie r s) = s) ∨ f r s = 0) :
    ∑ r ∈ range n, ∑ s ∈ range n', f r s = ∑ w ∈ range m, ∑ e ∈ range (len w), f (R w e) (S w e) := by
  rw [← sum_product', sum_sigma']; symm
  --> ⊢ ∑ x ∈ (range m).sigma fun w => range (len w), f (R x.fst x.snd) (S x.fst x.snd) = ∑ x ∈ range n ×ˢ range n', f x.1 x.2
  refine sum_bij_ne_zero (fun x _ _ => (R x.1 x.2, S x.1 x.2)) ?_ ?_ ?_ (by simp)
  --> ⊢ ∀ a ∈ …, f (R a.fst a.snd) (S a.fst a.snd) ≠ 0 → (R a.fst a.snd, S a.fst a.snd) ∈ range n ×ˢ range n'
  · rintro ⟨w,e⟩ h _; simp at h ⊢; have := h1 w h.1 e h.2; /-> w e : ℕ;  h₂✝ : f (R ⟨w, e⟩.fst ⟨w, e⟩.snd) (S ⟨w, e⟩.fst ⟨w, e⟩.snd) ≠ 0;  h : w < m ∧ e < len w;  this : R w e < n ∧ S w e < n' ∧ iw (R w e) (S w e) = w ∧ ie (R w e) (S w e) = e  ⊢ R w e < n ∧ S w e < n' -/ tauto
  --> ⊢ ∀ a₁ ∈ …, f (R a₁.fst a₁.snd) (S a₁.fst a₁.snd) ≠ 0 → ∀ a₂ ∈ (range m).sigma fun w => range (len w), f (R a₂.fst a₂.snd) (S a₂.fst a₂.snd) ≠ 0 → (R a₁.fst a₁.snd, S a₁.fst a₁.snd) = (R a₂.fst a₂.snd, S a₂.fst a₂.snd) → a₁ = a₂
  · rintro ⟨w,e⟩ h _ ⟨w',e'⟩ h' _ H; simp at h h' H ⊢; have := h1 w h.1 e h.2; have := h1 w' h'.1 e' h'.2; clear h1 h2; grind
  --> ⊢ ∀ b ∈ range n ×ˢ range n', f b.1 b.2 ≠ 0 → ∃ a, ∃ (_ : a ∈ …) (_ : f (R a.fst a.snd) (S a.fst a.snd) ≠ 0), (R a.fst a.snd, S a.fst a.snd) = b
  · rintro ⟨r,s⟩ h h0; simp at h; obtain ⟨a,b,c,d⟩ := (h2 r h.1 s h.2).resolve_right h0
    --> r s : ℕ;  h0 : f (r, s).1 (r, s).2 ≠ 0;  h : r < n ∧ s < n';  a : iw r s < m
    --> b : ie r s < len (iw r s);  c : R (iw r s) (ie r s) = r;  d : S (iw r s) (ie r s) = s
    --> ⊢ ∃ a, ∃ (_ : …) (_ : …), (R a.fst a.snd, S a.fst a.snd) = (r, s)
    exact ⟨⟨iw r s, ie r s⟩, by simp [a,b], by simpa [c,d] using h0, by simp [c,d]⟩
lemma sparse1 {n m : ℕ} (R iw : ℕ → ℕ) (f : ℕ → ℝ) (h1 : ∀ w< m, R w<n ∧ iw (R w) = w)
    (h2 : ∀ r<n, (iw r< m ∧ R (iw r) = r) ∨ f r = 0) : ∑ r ∈ range n, f r = ∑ w ∈ range m, f (R w) := by
  simpa using sparse2 (n:=n) (n':=1) (m:=m) (fun _ => 1) (fun w _ => R w) (fun _ _ => 0) (fun r _ => iw r) (fun _ _ => 0) (fun r _ => f r) (by simpa using h1) (by simpa using h2)
lemma sc {n : ℕ} {f g : ℕ → ℝ} (h : ∀ i<n, f i = g i) : ∑ i ∈ range n, f i = ∑ i ∈ range n, g i := sum_congr rfl fun i hi => h i (mem_range.1 hi)
lemma sz {n : ℕ} {f : ℕ → ℝ} (h : ∀ i<n, f i = 0) : ∑ i ∈ range n, f i = 0 := sum_eq_zero fun i hi => h i (mem_range.1 hi)
def ker (n : ℕ) (c g : ℕ → ℝ) (y : Config 2) : ℝ := ∑ j ∈ range n, c j * Real.exp (-g j*‖y 0-y 1‖^2)
lemma slow_g {g : ℝ} (h : 0≤g) : Slow fun y : Config 2 => Real.exp (-g*‖y 0-y 1‖^2) :=
  (Tempered.exp (by fun_prop) 0 fun x => by nlinarith [sq_nonneg ‖x 0-x 1‖]).slow
lemma slow_ker {n c} {g : ℕ → ℝ} (h : ∀ j<n, 0≤g j) : Slow (ker n c g) := Slow.sum _ fun j hj => (Slow.const _).mul (slow_g (h j (mem_range.1 hj)))
def I4 (K : Config 2 → ℝ) (f f' g g' : Space → ℝ) : ℝ := ∫ y, K y * ((f (y 0)*f' (y 1))*(g (y 0)*g' (y 1)))
def fz (b c : ℝ) (p : ℕ) (z : ℝ) : ℝ := ∑ s ∈ range 2, sg (p*s) * G1 b (sg s*c) z
def ZI (g : ℝ) (a b c d : ℝ → ℝ) : ℝ := ∫ z, a z*b z * ∫ w, c w*d w*G1 g z w
def pr (t : ℕ) (a : ℝ) (v : ℝ → ℝ) (x : Space) := Hh t (cz x)*G2 a (cz x)*v (x 2)
lemma pr_eq (t a b c p) : pr t a (fz b c p) = fun x => ∑ s ∈ range 2, sg (p*s)*pg t a b (sg s*c) x := by
  ext x; simp only [pr, fz, pg, mul_sum]; /-> x : Space  ⊢ ∑ i ∈ range 2, Hh t (cz x) * G2 a (cz x) * (sg (p * i) * G1 b (sg i * c) (x.ofLp 2)) = ∑ s ∈ range 2, sg (p * s) * (Hh t (cz x) * G2 a (cz x) * G1 b (sg s * c) (x.ofLp 2)) -/ exact sc fun _ _ => by ring
lemma rapid_pr (t) {a b} (ha : 0<a) (hb : 0<b) (c p) : Rapid (pr t a (fz b c p)) := by
  rw [pr_eq]; /-> ⊢ Rapid fun x => ∑ s ∈ range 2, sg (p * s) * pg t a b (sg s * c) x -/ exact Rapid.sum _ fun s _ => (trial_pg t ha hb _).rapid.slow_mul (Slow.const _)
lemma fz_neg (b c p z) : fz b c p (-z) = sg p*fz b c p z := by
  have this (c) : G1 b c (-z) = G1 b (-c) z := by unfold G1; congr 1; /-> ⊢ -b * (-z - c) ^ 2 = -b * (z - -c) ^ 2 -/ ring
  simp only [fz, this]; /-> ⊢ ∑ x ∈ range 2, sg (p * x) * G1 b (-(sg x * c)) z = sg p * ∑ s ∈ range 2, sg (p * s) * G1 b (sg s * c) z -/ rcases Nat.mod_two_eq_zero_or_one p with h|h <;> simp [sum_range_succ, sg, h] <;> ring
lemma sg_add (a b) : sg (a+b) = sg a*sg b := by unfold sg; split_ifs <;> first | omega | simp
lemma ZI_zero {g a b c d a' b' c' d' p q r s} (h : (p+q+r+s)%2=1) : ZI g (fz a a' p) (fz b b' q) (fz c c' r) (fz d d' s) = 0 := by
  have e : sg p*sg q*sg r*sg s = -1 := by simp only [← sg_add]; /-> ⊢ sg (p + q + r + s) = -1 -/ simp [sg, h]
  rw [← self_eq_neg (G:=ℝ), ZI, ← integral_neg, ← integral_neg_eq_self]; congr 1; ext z
  --> z : ℝ
  --> ⊢ fz a a' p (-z) * fz b b' q (-z) * ∫ (w : ℝ), fz c c' r w * fz d d' s w * G1 g (-z) w = -(fz a a' p z * fz b b' q z * ∫ (w : ℝ), fz c c' r w * fz d d' s w * G1 g z w)
  rw [← integral_neg_eq_self]; simp only [← integral_const_mul, ← integral_neg]; congr 1; ext w
  --> w : ℝ
  --> ⊢ fz a a' p (-z) * fz b b' q (-z) * (fz c c' r (-w) * fz d d' s (-w) * G1 g (-z) (-w)) = -(fz a a' p z * fz b b' q z * (fz c c' r w * fz d d' s w * G1 g z w))
  simp only [fz_neg, show G1 g (-z) (-w) = G1 g z w by unfold G1; congr 1; ring]; /-> ⊢ sg p * fz a a' p z * (sg q * fz b b' q z) * (sg r * fz c c' r w * (sg s * fz d d' s w) * G1 g z w) = … -/ grind
lemma fz_mul {a b : ℝ} (h : 0<a+b) (A B p q z) : fz a A p z*fz b B q z = ∑ i ∈ range 4,
    sg (p*(i/2))*sg (q*(i%2))*Real.exp (-(a*b/(a+b))*(sg (i/2)*A-sg (i%2)*B)^2) * G1 (a+b) ((a*(sg (i/2)*A)+b*(sg (i%2)*B))/(a+b)) z := by
  simp only [mul_assoc _ (Real.exp _), ← G1_mul h]; simp [fz, sum_range_succ]; /-> ⊢ (sg 0 * G1 a (sg 0 * A) z + sg p * G1 a (sg 1 * A) z) * (sg 0 * G1 b (sg 0 * B) z + sg q * G1 b (sg 1 * B) z) = sg 0 * sg 0 * (G1 a (sg 0 * A) z * G1 b (sg 0 * B) z) + sg 0 * sg q * (G1 a (sg 0 * A) z * G1 b (sg 1 * B) z) + sg p * sg 0 * (G1 a (sg 1 * A) z * G1 b (sg 0 * B) z) + sg p * sg q * (G1 a (sg 1 * A) z * G1 b (sg 1 * B) z) -/ ring
lemma int2 {F : Config 2 → ℝ} (h : Integrable F) : ∫ y, F y = ∫ x, ∫ y, F ![x,y] := by
  have m := (volume_preserving_finTwoArrow Space).symm
  rw [← m.integral_comp']; exact integral_prod _ (m.integrable_comp_of_integrable h)
lemma I4_pr {n c} {g : ℕ → ℝ} (hg : ∀ j<n, 0≤g j) {t1 t2 t3 t4 a1 a2 a3 a4 v1 v2 v3 v4}
    (r1 : Rapid (pr t1 a1 v1)) (r2 : Rapid (pr t2 a2 v2)) (r3 : Rapid (pr t3 a3 v3)) (r4 : Rapid (pr t4 a4 v4)) (h : 0<a1+a3) (h' : 0<a2+a4) :
    I4 (ker n c g) (pr t1 a1 v1) (pr t2 a2 v2) (pr t3 a3 v3) (pr t4 a4 v4) =
    ∑ j ∈ range n, c j * U2 t1 t3 t2 t4 (a1+a3) (a2+a4) (g j) * ZI (g j) v1 v3 v2 v4 := by
  have I (j) (hj : j<n) := (((r1.pair r2).mul_slow (r3.pair r4).slow).slow_mul (slow_g (hg j hj))).integrable
  --> I : ∀ j < n, Integrable (fun x => Real.exp (-g j * ‖x 0 - x 1‖ ^ 2) * (pr t1 a1 v1 (x 0) * pr t2 a2 v2 (x 1) * (pr t3 a3 v3 (x 0) * pr t4 a4 v4 (x 1)))) volume
  simp only [I4, ker, sum_mul, mul_assoc (c _)]
  --> ⊢ ∫ (y : Config 2), ∑ x ∈ range n, c x * (Real.exp (-g x * ‖y 0 - y 1‖ ^ 2) * (pr t1 a1 v1 (y 0) * pr t2 a2 v2 (y 1) * (pr t3 a3 v3 (y 0) * pr t4 a4 v4 (y 1)))) = ∑ x ∈ range n, c x * (U2 t1 t3 t2 t4 (a1 + a3) (a2 + a4) (g x) * ZI (g x) v1 v3 v2 v4)
  rw [integral_finsetSum _ fun j hj => (I j (mem_range.1 hj)).const_mul _]
  --> ⊢ ∑ i ∈ range n, ∫ (a : Config 2), c i * (Real.exp (-g i * ‖a 0 - a 1‖ ^ 2) * (pr t1 a1 v1 (a 0) * pr t2 a2 v2 (a 1) * (pr t3 a3 v3 (a 0) * pr t4 a4 v4 (a 1)))) = …
  refine sc fun j hj => ?_
  --> j : ℕ;  hj : j < n
  --> ⊢ ∫ (a : Config 2), c j * (Real.exp (-g j * ‖a 0 - a 1‖ ^ 2) * …) = c j * (U2 t1 t3 t2 t4 (a1 + a3) (a2 + a4) (g j) * ZI (g j) v1 v3 v2 v4)
  rw [integral_const_mul, int2 (I j hj), ← U2_eq _ _ _ _ h h' (hg j hj), ZI, ← sep]; congr 2; ext x
  --> x : Space
  --> ⊢ ∫ (y : Space), Real.exp (-g j * ‖![x, y] 0 - ![x, y] 1‖ ^ 2) * (pr t1 a1 v1 (![x, y] 0) * pr t2 a2 v2 (![x, y] 1) * (pr t3 a3 v3 (![x, y] 0) * pr t4 a4 v4 (![x, y] 1))) = (Hh t1 (cz x) * Hh t3 (cz x) * G2 (a1 + a3) (cz x) * ∫ (w : ℂ), Hh t2 w * Hh t4 w * G2 (a2 + a4) w * G2 (g j) (cz x - w)) * (v1 (x.ofLp 2) * v3 (x.ofLp 2) * ∫ (w : ℝ), v2 w * v4 w * G1 (g j) (x.ofLp 2) w)
  rw [mul_mul_mul_comm, ← sep, ← integral_const_mul]; congr 1; ext y
  --> y : Space
  --> ⊢ … = … * (v1 (x.ofLp 2) * v3 (x.ofLp 2)) * (Hh t2 (cz y) * Hh t4 (cz y) * G2 (a2 + a4) (cz y) * G2 (g j) (cz x - cz y) * (v2 (y.ofLp 2) * v4 (y.ofLp 2) * G1 (g j) (x.ofLp 2) (y.ofLp 2)))
  have : Real.exp (-g j*‖x-y‖^2) = G2 (g j) (cz x-cz y)*G1 (g j) (x 2) (y 2) := by
    rw [nsq, cz_sub, G1, G2, ← Real.exp_add]; congr 1; simp; /-> ⊢ -(g j * (‖cz x - cz y‖ ^ 2 + (x.ofLp 2 - y.ofLp 2) ^ 2)) = -(g j * ‖cz x - cz y‖ ^ 2) + -(g j * (y.ofLp 2 - x.ofLp 2) ^ 2) -/ ring
  simp only [Matrix.cons_val_zero, Matrix.cons_val_one, this, pr, G2_add]; ring
lemma I4_13 (K a b c d) : I4 K a b c d = I4 K c b a d := by unfold I4; congr 1; ext; /-> x✝ : Config 2  ⊢ K x✝ * (a (x✝ 0) * b (x✝ 1) * (c (x✝ 0) * d (x✝ 1))) = K x✝ * (c (x✝ 0) * b (x✝ 1) * (a (x✝ 0) * d (x✝ 1))) -/ ring
lemma I4_24 (K a b c d) : I4 K a b c d = I4 K a d c b := by unfold I4; congr 1; ext; /-> x✝ : Config 2  ⊢ K x✝ * (a (x✝ 0) * b (x✝ 1) * (c (x✝ 0) * d (x✝ 1))) = K x✝ * (a (x✝ 0) * d (x✝ 1) * (c (x✝ 0) * b (x✝ 1))) -/ ring
lemma I4_sw (n c g a b e d) : I4 (ker n c g) a b e d = I4 (ker n c g) b a d e := by
  unfold I4; rw [← (volume_preserving_arrowCongr' (Equiv.swap (0:Fin 2) 1) (MeasurableEquiv.refl Space) (.id _)).integral_comp']
  congr 1; ext y
  --> y : Fin 2 → Space  ⊢ (long)
  change (∑ j ∈ range n, c j * Real.exp (-g j*‖y 1-y 0‖^2))*(a (y 1)*b (y 0)*(e (y 1)*d (y 0))) = _
  --> ⊢ (∑ j ∈ range n, c j * Real.exp (-g j * ‖y 1 - y 0‖ ^ 2)) * (a (y 1) * b (y 0) * (e (y 1) * d (y 0))) = ker n c g y * (b (y 0) * a (y 1) * (d (y 0) * e (y 1)))
  rw [norm_sub_rev, ker]; /-> ⊢ (∑ j ∈ range n, c j * Real.exp (-g j * ‖y 0 - y 1‖ ^ 2)) * … = (∑ j ∈ range n, c j * Real.exp (-g j * ‖y 0 - y 1‖ ^ 2)) * … -/ ring
def comb (n : ℕ) (c : ℕ → ℝ) (b : ℕ → Space → ℝ) (x : Space) : ℝ := ∑ i ∈ range n, c i*b i x
lemma comb_r {n c} {b : ℕ → Space → ℝ} (h : ∀ i<n, Rapid (b i)) : Rapid (comb n c b) := Rapid.sum _ fun i hi => (h i (mem_range.1 hi)).slow_mul (Slow.const _)
lemma int_lin {X} [MeasureSpace X] {n} {c : ℕ → ℝ} {f : ℕ → X → ℝ} {F : X → ℝ} (h : ∀ i<n, Integrable (f i)) (e : ∀ x, F x = ∑ i ∈ range n, c i*f i x) :
    ∫ x, F x = ∑ i ∈ range n, c i*∫ x, f i x := by
  simp only [e]; rw [integral_finsetSum _ fun i hi => (h i (mem_range.1 hi)).const_mul _]; /-> ⊢ ∑ i ∈ range n, ∫ (a : X), c i * f i a = ∑ i ∈ range n, c i * ∫ (x : X), f i x -/ simp only [integral_const_mul]
lemma I4_lin {K n c} {a : ℕ → Space → ℝ} {b e d} (hK : Slow K) (ha : ∀ i<n, Rapid (a i)) (hb : Rapid b) (he : Rapid e) (hd : Rapid d) :
    I4 K (comb n c a) b e d = ∑ i ∈ range n, c i*I4 K (a i) b e d :=
  int_lin (fun i hi => ((((ha i hi).pair hb).mul_slow (he.pair hd).slow).slow_mul hK).integrable) fun x => by
    --> ⊢ K x * (comb n c a (x 0) * b (x 1) * (e (x 0) * d (x 1))) = ∑ i ∈ range n, c i * (K x * (a i (x 0) * b (x 1) * (e (x 0) * d (x 1))))
    simp only [comb, sum_mul, mul_sum]; /-> ⊢ ∑ i ∈ range n, K x * (c i * a i (x 0) * b (x 1) * (e (x 0) * d (x 1))) = … -/ exact sc fun _ _ => by ring
/-- Linear in each of two orbitals. -/
structure Bil (B : (Space → ℝ) → (Space → ℝ) → ℝ) : Prop where
  l : ∀ n c a b, (∀ i<n, Rapid (a i)) → Rapid b → B (comb n c a) b = ∑ i ∈ range n, c i*B (a i) b
  r : ∀ n c a b, (∀ i<n, Rapid (a i)) → Rapid b → B b (comb n c a) = ∑ i ∈ range n, c i*B b (a i)
lemma Bil.ex {B} (h : Bil B) {n m c d} {a b : ℕ → Space → ℝ} (ha : ∀ i<n, Rapid (a i)) (hb : ∀ i< m, Rapid (b i)) :
    B (comb n c a) (comb m d b) = ∑ i ∈ range n, c i*∑ j ∈ range m, d j*B (a i) (b j) := by
  rw [h.l _ _ _ _ ha (comb_r hb)]; /-> ⊢ ∑ i ∈ range n, c i * B (a i) (comb m d b) = ∑ i ∈ range n, c i * ∑ j ∈ range m, d j * B (a i) (b j) -/ exact sc fun i hi => by rw [h.r _ _ _ _ hb (ha i hi)]
lemma Bil.sum {n} {c : ℕ → ℝ} {B : ℕ → _} (h : ∀ i<n, Bil (B i)) : Bil fun a b => ∑ i ∈ range n, c i*B i a b := by
  constructor <;> intro m d a b ha hb <;> simp only [mul_sum] <;> rw [sum_comm] <;> refine sc fun i hi => ?_
  --> m : ℕ;  d : ℕ → ℝ;  a : ℕ → Space → ℝ;  b : Space → ℝ;  ha : ∀ i < m, Rapid (a i);  hb : Rapid b
  --> i : ℕ;  hi : i < n  ⊢ c i * B i (comb m d a) b = ∑ x ∈ range m, d x * (c i * B i (a x) b)
  · rw [(h i hi).l _ _ _ _ ha hb, mul_sum]; /-> ⊢ ∑ i_1 ∈ range m, c i * (d i_1 * B i (a i_1) b) = ∑ x ∈ range m, d x * (c i * B i (a x) b) -/ exact sc fun _ _ => by ring
  --> m : ℕ;  d : ℕ → ℝ;  a : ℕ → Space → ℝ;  b : Space → ℝ;  ha : ∀ i < m, Rapid (a i);  hb : Rapid b
  --> i : ℕ;  hi : i < n  ⊢ c i * B i b (comb m d a) = ∑ x ∈ range m, d x * (c i * B i b (a x))
  · rw [(h i hi).r _ _ _ _ ha hb, mul_sum]; /-> ⊢ ∑ i_1 ∈ range m, c i * (d i_1 * B i b (a i_1)) = ∑ x ∈ range m, d x * (c i * B i b (a x)) -/ exact sc fun _ _ => by ring
def IM (K : Config 2 → ℝ) (md : ℕ) (a b c d : Space → ℝ) : ℝ := if md=0 then I4 K a c b d else I4 K a b c d
lemma IM_sym (n c g md a b e d) : IM (ker n c g) md a b e d = IM (ker n c g) md e d a b := by
  unfold IM; split_ifs; exact I4_sw ..; /-> h✝ : ¬md = 0  ⊢ I4 (ker n c g) a b e d = I4 (ker n c g) e d a b -/ rw [I4_13, I4_24]
lemma IM_bil {n c} {g : ℕ → ℝ} (hg : ∀ j<n, 0≤g j) (md) {e d} (he : Rapid e) (hd : Rapid d) : Bil fun a b => IM (ker n c g) md a b e d := by
  have hK := slow_ker (c:=c) hg
  --> hK : Slow (ker n c g)
  unfold IM; split_ifs <;> constructor <;> intro m x a b ha hb
  --> h✝ : md = 0;  m : ℕ;  x : ℕ → ℝ;  a : ℕ → Space → ℝ;  b : Space → ℝ;  ha : ∀ i < m, Rapid (a i)
  --> hb : Rapid b  ⊢ I4 (ker n c g) (comb m x a) e b d = ∑ i ∈ range m, x i * I4 (ker n c g) (a i) e b d
  · exact I4_lin hK ha he hb hd
  --> h✝ : md = 0;  m : ℕ;  x : ℕ → ℝ;  a : ℕ → Space → ℝ;  b : Space → ℝ;  ha : ∀ i < m, Rapid (a i)
  --> hb : Rapid b  ⊢ I4 (ker n c g) b e (comb m x a) d = ∑ i ∈ range m, x i * I4 (ker n c g) b e (a i) d
  · simp only [I4_13 _ b]; /-> ⊢ I4 (ker n c g) (comb m x a) e b d = ∑ x_1 ∈ range m, x x_1 * I4 (ker n c g) (a x_1) e b d -/ exact I4_lin hK ha he hb hd
  --> h✝ : ¬md = 0;  m : ℕ;  x : ℕ → ℝ;  a : ℕ → Space → ℝ;  b : Space → ℝ;  ha : ∀ i < m, Rapid (a i)
  --> hb : Rapid b  ⊢ I4 (ker n c g) (comb m x a) b e d = ∑ i ∈ range m, x i * I4 (ker n c g) (a i) b e d
  · exact I4_lin hK ha hb he hd
  --> h✝ : ¬md = 0;  m : ℕ;  x : ℕ → ℝ;  a : ℕ → Space → ℝ;  b : Space → ℝ;  ha : ∀ i < m, Rapid (a i)
  --> hb : Rapid b  ⊢ I4 (ker n c g) b (comb m x a) e d = ∑ i ∈ range m, x i * I4 (ker n c g) b (a i) e d
  · simp only [I4_sw _ _ _ b]; /-> ⊢ I4 (ker n c g) (comb m x a) b d e = ∑ x_1 ∈ range m, x x_1 * I4 (ker n c g) (a x_1) b d e -/ exact I4_lin hK ha hb hd he
def gem (n : ℕ) (F : ℕ → ℕ → ℝ) (φ : ℕ → Space → ℝ) (y : Config 2) : ℝ := ∑ p ∈ range n, ∑ q ∈ range n, F p q*(φ p (y 0)*φ q (y 1))
lemma gem_r {n F} {φ : ℕ → Space → ℝ} (h : ∀ p<n, Rapid (φ p)) : Rapid (gem n F φ) :=
  Rapid.sum _ fun p hp => Rapid.sum _ fun q hq => ((h p (mem_range.1 hp)).pair (h q (mem_range.1 hq))).slow_mul (Slow.const _)
lemma gem_int {n F u} {φ : ℕ → Space → ℝ} (h : ∀ p<n, Rapid (φ p)) (hu : Slow u) :
    ∫ y, gem n F φ y*u y = ∑ p ∈ range n, ∑ q ∈ range n, F p q*∫ y : Config 2, φ p (y 0)*φ q (y 1)*u y := by
  have I (p) (hp : p ∈ range n) (q) (hq : q ∈ range n) := ((((h p (mem_range.1 hp)).pair (h q (mem_range.1 hq))).mul_slow hu).integrable).const_mul (F p q)
  --> I : ∀ p ∈ range n, ∀ q ∈ range n, Integrable (fun x => F p q * (φ p (x 0) * φ q (x 1) * u x)) volume
  simp only [gem, sum_mul, mul_assoc (F _ _)]
  --> ⊢ ∫ (y : Config 2), ∑ x ∈ range n, ∑ x_1 ∈ range n, F x x_1 * (φ x (y 0) * φ x_1 (y 1) * u y) = …
  rw [integral_finsetSum _ fun p hp => integrable_finsetSum _ (I p hp)]
  --> ⊢ ∑ i ∈ range n, ∫ (a : Config 2), ∑ i_1 ∈ range n, F i i_1 * (φ i (a 0) * φ i_1 (a 1) * u a) = …
  exact sum_congr rfl fun p hp => by rw [integral_finsetSum _ (I p hp)]; /-> p : ℕ;  hp : p ∈ range n  ⊢ ∑ i ∈ range n, ∫ (a : Config 2), F p i * (φ p (a 0) * φ i (a 1) * u a) = … -/ simp only [integral_const_mul]
lemma gem_gem {n F G K} {φ : ℕ → Space → ℝ} (h : ∀ p<n, Rapid (φ p)) (hK : Slow K) :
    ∫ y, K y*(gem n F φ y*gem n G φ y) = ∑ p ∈ range n, ∑ q ∈ range n, F p q*∑ r ∈ range n, ∑ s ∈ range n, G r s*I4 K (φ p) (φ q) (φ r) (φ s) := by
  simp only [mul_left_comm (K _)]; rw [gem_int h (hK.mul (gem_r h).slow)]
  --> ⊢ ∑ p ∈ range n, ∑ q ∈ range n, F p q * ∫ (y : Config 2), φ p (y 0) * φ q (y 1) * (K y * gem n G φ y) = …
  refine sc fun p hp => sc fun q hq => ?_; congr 1
  --> p : ℕ;  hp : p < n;  q : ℕ;  hq : q < n
  --> ⊢ ∫ (y : Config 2), φ p (y 0) * φ q (y 1) * (K y * gem n G φ y) = ∑ r ∈ range n, ∑ s ∈ range n, G r s * I4 K (φ p) (φ q) (φ r) (φ s)
  simp only [← mul_assoc, mul_comm _ (gem n G φ _)]; rw [show (fun y : Config 2 => _) = fun y => gem n G φ y*(φ p (y 0)*φ q (y 1)*K y) from funext fun y => by ring, gem_int h (((h p hp).pair (h q hq)).slow.mul hK)]
  --> ⊢ ∑ p_1 ∈ range n, ∑ q_1 ∈ range n, G p_1 q_1 * ∫ (y : Config 2), φ p_1 (y 0) * φ q_1 (y 1) * (φ p (y 0) * φ q (y 1) * K y) = …
  refine sc fun p hp => sc fun q hq => ?_; unfold I4; congr 2; ext; /-> hp✝ : p✝ < n;  hq✝ : q✝ < n;  x✝ : Config 2  ⊢ φ p (x✝ 0) * φ q (x✝ 1) * (φ p✝ (x✝ 0) * φ q✝ (x✝ 1) * K x✝) = K x✝ * (φ p✝ (x✝ 0) * φ q✝ (x✝ 1) * (φ p (x✝ 0) * φ q (x✝ 1))) -/ ring
lemma baz {n} {K w u : Config 2 → ℝ} {g : ℕ → Config 2 → ℝ} (hK : Slow K) (hw : Weight w) (hu : Rapid u) (hg : ∀ i<n, Rapid (g i))
    (h : ∀ᵐ y, 0<K y ∧ 1≤w y*K y) (c : ℕ → ℝ) :
    2*∑ i ∈ range n, c i*(∫ y, g i y*u y) - quad n (fun i j => ∫ y, K y*(g i y*g j y)) c ≤ ∫ y, w y*u y^2 := by
  let G := fun y => ∑ i ∈ range n, c i*g i y
  have hG : Rapid G := Rapid.sum _ fun i hi => (hg i (mem_range.1 hi)).slow_mul (Slow.const _)
  have a : ∫ y, G y*u y = ∑ i ∈ range n, c i*(∫ y, g i y*u y) := int_lin (fun i hi => ((hg i hi).mul_slow hu.slow).integrable) (by simp [G, sum_mul, mul_assoc])
  have b : ∫ y, K y*G y*G y = quad n (fun i j => ∫ y, K y*(g i y*g j y)) c := by
    simp only [quad, ← mul_assoc]; rw [← integral_sum_mul_sum _ _ _ _ fun i hi j hj => (((hg i (mem_range.1 hi)).slow_mul hK).mul_slow (hg j (mem_range.1 hj)).slow).integrable]
    --> ⊢ ∫ (y : Config 2), K y * G y * G y = ∫ (x : Config 2), (∑ i ∈ range n, c i * (K x * g i x)) * ∑ j ∈ range n, c j * g j x
    congr 1; ext y; congr 1; /-> y : Config 2  ⊢ K y * G y = ∑ i ∈ range n, c i * (K y * g i y) -/ simp only [G, mul_sum, mul_left_comm]
  rw [← a, ← b]; clear_value G; rw [← integral_const_mul, ← integral_sub (by fun_prop) (by fun_prop)]
  --> ⊢ ∫ (a : Config 2), 2 * (G a * u a) - K a * G a * G a ≤ ∫ (y : Config 2), w y * u y ^ 2
  refine integral_mono_ae (by fun_prop) (by fun_prop) (h.mono fun y ⟨a,b⟩ => le_of_mul_le_mul_left ?_ a)
  --> y : Config 2;  x✝ : 0 < K y ∧ 1 ≤ w y * K y;  a : 0 < K y;  b : 1 ≤ w y * K y
  --> ⊢ K y * (fun a => 2 * (G a * u a) - K a * G a * G a) y ≤ K y * (fun y => w y * u y ^ 2) y
  nlinarith [sq_nonneg (u y-K y*G y), mul_nonneg (sub_nonneg.2 b) (sq_nonneg (u y))]
lemma quad_near {n} {A B : ℕ → ℕ → ℝ} {e : ℕ → ℝ} (h : ∀ i<n, ∀ j<n, |A i j-B i j| ≤ e i*e j) (c) :
    quad n A c ≤ quad n B c + ∑ i ∈ range n, n*e i^2*c i^2 := by
  have a := sq_sum_le_card_mul_sum_sq (s:=range n) (f:=fun i => e i*|c i|)
  --> a : (∑ i ∈ range n, e i * |c i|) ^ 2 ≤ ↑(#(range n)) * ∑ i ∈ range n, (e i * |c i|) ^ 2
  simp only [card_range, mul_pow, sq_abs, mul_sum, ← mul_assoc] at a
  --> a : (∑ i ∈ range n, e i * |c i|) ^ 2 ≤ ∑ x ∈ range n, ↑n * e x ^ 2 * c x ^ 2
  grw [← a]; simp only [sq, sum_mul_sum, quad, ← sum_add_distrib]
  --> ⊢ ∑ i ∈ range n, ∑ j ∈ range n, c i * A i j * c j ≤ ∑ x ∈ range n, ∑ x_1 ∈ range n, (c x * B x x_1 * c x_1 + e x * |c x| * (e x_1 * |c x_1|))
  refine sum_le_sum fun i hi => sum_le_sum fun j hj => ?_
  --> i : ℕ;  hi : i ∈ range n;  j : ℕ;  hj : j ∈ range n
  --> ⊢ c i * A i j * c j ≤ c i * B i j * c j + e i * |c i| * (e j * |c j|)
  have := le_abs_self (c i*(A i j-B i j)*c j); rw [abs_mul, abs_mul] at this
  --> this : c i * (A i j - B i j) * c j ≤ |c i| * |A i j - B i j| * |c j|
  grw [h i (mem_range.1 hi) j (mem_range.1 hj)] at this; /-> this : c i * (A i j - B i j) * c j ≤ |c i| * (e i * e j) * |c j| -/ linarith
lemma inv_bound {n} {R X : ℕ → ℕ → ℝ} (hs : ∀ i j, R i j = R j i) (hR : psd n fun i j => R i j - if i=j then 0.000001 else 0)
    (h : psd n fun i j => R i j + ∑ k ∈ range n, R i k*∑ l ∈ range n, X k l*R j l) (z : ℕ → ℝ) :
    ∃ c : ℕ → ℝ, 0 ≤ 2*∑ i ∈ range n, c i*z i - quad n R c + quad n X z := by
  have hp : (square n R).PosDef := posDef_square (by norm_num) (fun i _ j _ => hs i j) hR
  obtain ⟨v,hv⟩ := Matrix.vecMul_surjective_iff_isUnit.2 hp.isUnit fun i => z i
  --> v : Fin n → ℝ;  hv : (fun v => Matrix.vecMul v (square n R)) v = fun i => z ↑i
  let c : ℕ → ℝ := fun i => if h : i<n then v ⟨i,h⟩ else 0
  have e : ∀ i<n, z i = ∑ a ∈ range n, c a*R a i := fun i hi => by
    --> i : ℕ;  hi : i < n  ⊢ z i = ∑ a ∈ range n, c a * R a i
    rw [sum_range]; /-> ⊢ z i = ∑ i_1, c ↑i_1 * R (↑i_1) i -/ simpa [c, Matrix.vecMul, dotProduct, square] using (congrFun hv ⟨i,hi⟩).symm
  clear_value c; use c
  --> ⊢ 0 ≤ 2 * ∑ i ∈ range n, c i * z i - quad n R c + quad n X z
  have a : ∑ i ∈ range n, c i*z i = quad n R c := sc fun i hi => by rw [e i hi, mul_sum]; /-> i : ℕ;  hi : i < n  ⊢ ∑ i_1 ∈ range n, c i * (c i_1 * R i_1 i) = ∑ j ∈ range n, c i * R i j * c j -/ exact sc fun j _ => by rw [hs]; /-> j : ℕ;  x✝ : j < n  ⊢ c i * (c j * R i j) = c i * R i j * c j -/ ring
  have b : quad n X z = quad n X fun i => ∑ a ∈ range n, c a*R a i := sc fun i hi => sc fun j hj => by rw [e i hi, e j hj]
  have d : 0 ≤ quad n _ c := h c
  --> d : 0 ≤ quad n (fun i j => R i j + ∑ k ∈ range n, R i k * ∑ l ∈ range n, X k l * R j l) c
  rw [quad_add] at d; rw [a,b,quad_conj]; simp only [quad, mul_sum, mul_assoc] at d ⊢; simp only [← mul_sum] at d ⊢; /-> d : 0 ≤ ∑ x ∈ range n, c x * ∑ i ∈ range n, R x i * c i + ∑ x ∈ range n, ∑ x_1 ∈ range n, (c x * ∑ i ∈ range n, R x i * ∑ i_1 ∈ range n, X i i_1 * R x_1 i_1) * c x_1  ⊢ 0 ≤ 2 * ∑ i ∈ range n, c i * ∑ i_1 ∈ range n, R i i_1 * c i_1 - ∑ i ∈ range n, c i * ∑ i_1 ∈ range n, R i i_1 * c i_1 + ∑ x ∈ range n, ∑ x_1 ∈ range n, (c x * ∑ i ∈ range n, R x i * ∑ i_1 ∈ range n, X i i_1 * R x_1 i_1) * c x_1 -/ linarith
end W
end
end

-- Module Sos
section
noncomputable section
namespace W
open QM Numerics Finset SpinOrbitals
section
variable {σ cnt : ℕ → ℕ} (m : SpinOrbitals σ cnt)
lemma adj' (p u w) : inner ℝ u (m.c p w) = inner ℝ (m.a p u) w := by rw [real_inner_comm, m.adjoint, real_inner_comm]
def nu (u : Fock) (I : Finset ℕ) (k : ℝ) : ℝ := k*(k-1)*inner ℝ u u - 2*(k-1)*∑ p ∈ I, inner ℝ (m.a p u) (m.a p u) + ∑ p ∈ I, ∑ q ∈ I, inner ℝ (m.a q (m.a p u)) (m.a q (m.a p u))
lemma nu_nonneg (I : Finset ℕ) (u) (k : ℤ) : 0 ≤ nu m u I k := by
  induction I using Finset.induction generalizing u k with
  | empty =>
    --> ⊢ 0 ≤ nu m u ∅ ↑k
    have : 0 ≤ k*(k-1) := by rcases le_or_gt k 0 with h|h <;> nlinarith
    simp only [nu, sum_empty, mul_zero, sub_zero, add_zero]; /-> ⊢ 0 ≤ ↑k * (↑k - 1) * inner ℝ u u -/ exact mul_nonneg (by exact_mod_cast this) real_inner_self_nonneg
  | insert r I hr ih =>
    --> r : ℕ;  hr : r ∉ I;  ih : ∀ (u : Fock) (k : ℤ), 0 ≤ nu m u I ↑k  ⊢ 0 ≤ nu m u (insert r I) ↑k
    have a := ih (m.a r u) (k-1); have b := ih (m.c r u) k
    --> a : 0 ≤ nu m ((m.a r) u) I ↑(k - 1);  b : 0 ≤ nu m ((m.c r) u) I ↑k
    have c (p) (hp : p ∈ I) (v) : m.a p (m.c r v) = -m.c r (m.a p v) := by rw [m.ac, δ, if_neg (by rintro rfl; exact hr hp)]; /-> ⊢ 0 • v - (m.c r) ((m.a p) v) = -(m.c r) ((m.a p) v) -/ simp
    have z : inner ℝ (m.a r (m.a r u)) (m.a r (m.a r u)) = 0 := by
      have := congrArg (inner ℝ (m.a r (m.a r u))) (m.aa r r u); rw [inner_neg_right] at this; /-> this : inner ℝ ((m.a r) ((m.a r) u)) ((m.a r) ((m.a r) u)) = -inner ℝ ((m.a r) ((m.a r) u)) ((m.a r) ((m.a r) u)) -/ linarith
    simp +contextual only [nu, c, map_neg, inner_neg_neg, m.inner_c, δ, if_true, one_mul, sum_sub_distrib] at b
    --> b : 0 ≤ ↑k * (↑k - 1) * (inner ℝ u u - inner ℝ ((m.a r) u) ((m.a r) u)) - 2 * (↑k - 1) * (∑ x ∈ I, inner ℝ ((m.a x) u) ((m.a x) u) - ∑ x ∈ I, inner ℝ ((m.a r) ((m.a x) u)) ((m.a r) ((m.a x) u))) + (∑ x ∈ I, ∑ x_1 ∈ I, inner ℝ ((m.a x_1) ((m.a x) u)) ((m.a x_1) ((m.a x) u)) - ∑ x ∈ I, ∑ x_1 ∈ I, inner ℝ ((m.a r) ((m.a x_1) ((m.a x) u))) ((m.a r) ((m.a x_1) ((m.a x) u))))
    simp only [nu, sum_insert hr, sum_add_distrib, z] at a ⊢
    --> a : 0 ≤ ↑(k - 1) * (↑(k - 1) - 1) * inner ℝ ((m.a r) u) ((m.a r) u) - 2 * (↑(k - 1) - 1) * ∑ p ∈ I, inner ℝ ((m.a p) ((m.a r) u)) ((m.a p) ((m.a r) u)) + ∑ p ∈ I, ∑ q ∈ I, inner ℝ ((m.a q) ((m.a p) ((m.a r) u))) ((m.a q) ((m.a p) ((m.a r) u)))
    --> ⊢ 0 ≤ ↑k * (↑k - 1) * inner ℝ u u - 2 * (↑k - 1) * (inner ℝ ((m.a r) u) ((m.a r) u) + ∑ p ∈ I, inner ℝ ((m.a p) u) ((m.a p) u)) + (0 + ∑ q ∈ I, inner ℝ ((m.a q) ((m.a r) u)) ((m.a q) ((m.a r) u)) + (∑ x ∈ I, inner ℝ ((m.a r) ((m.a x) u)) ((m.a r) ((m.a x) u)) + ∑ x ∈ I, ∑ q ∈ I, inner ℝ ((m.a q) ((m.a x) u)) ((m.a q) ((m.a x) u))))
    have d (p v) : inner ℝ (m.a r (m.a p v)) (m.a r (m.a p v)) = inner ℝ (m.a p (m.a r v)) (m.a p (m.a r v)) := by rw [m.aa r, inner_neg_neg]
    have e (p q) : inner ℝ (m.a r (m.a q (m.a p u))) (m.a r (m.a q (m.a p u))) = inner ℝ (m.a q (m.a p (m.a r u))) (m.a q (m.a p (m.a r u))) := by rw [d, m.aa r, map_neg, inner_neg_neg]
    rw [sum_congr rfl fun p _ => sum_congr rfl fun q _ => e p q] at b
    --> b : 0 ≤ … + (… - ∑ p ∈ I, ∑ q ∈ I, inner ℝ ((m.a q) ((m.a p) ((m.a r) u))) ((m.a q) ((m.a p) ((m.a r) u))))
    rw [sum_congr rfl fun p _ => d p u] at b ⊢
    --> b : 0 ≤ … - 2 * (↑k - 1) * (… - ∑ p ∈ I, inner ℝ ((m.a p) ((m.a r) u)) ((m.a p) ((m.a r) u))) + …
    --> ⊢ 0 ≤ … + (… + (∑ p ∈ I, inner ℝ ((m.a p) ((m.a r) u)) ((m.a p) ((m.a r) u)) + …))
    push_cast at a; /-> a : 0 ≤ (↑k - 1) * (↑k - 1 - 1) * inner ℝ ((m.a r) u) ((m.a r) u) - 2 * (↑k - 1 - 1) * … + … -/ linarith
end
variable {cnt : ℕ → ℕ} (m : SpinOrbitals (·%2) cnt)
def so (p s : ℕ) := 2*p+s
def g1 (p q : ℕ) : ℝ := ∑ s ∈ range 2, m.γ (so p s) (so q s)
def g2 (p q r s : ℕ) : ℝ := ∑ a ∈ range 2, ∑ b ∈ range 2, m.Γ (so p a) (so q b) (so r a) (so s b)
lemma d00 (p q s) : δ (so p s) (so q s) = δ p q := by simp [δ, so]
lemma d01 (p q) : δ (so p 0) (so q 1) = 0 := if_neg (by unfold so; omega)
lemma d10 (p q) : δ (so p 1) (so q 0) = 0 := if_neg (by unfold so; omega)
lemma s2 {M} [AddCommMonoid M] (f : ℕ → M) : ∑ i ∈ range 2, f i = f 0+f 1 := by simp [sum_range_succ]
lemma sum_so (n) (f : ℕ → ℝ) : ∑ i ∈ range (2*n), f i = ∑ i ∈ range n, (f (so i 0)+f (so i 1)) := by
  induction n with
  | zero => simp
  | succ n ih => simp [Nat.mul_succ, sum_range_succ, ih, so, add_assoc]
lemma Γsw (p q r s) : m.Γ p q r s = m.Γ q p s r := by rw [m.Γ_swap_left, m.Γ_swap_right, neg_neg]
def ex (p q a b : ℕ) : Fock := m.c (so q b) (m.a (so p a) m.Ψ)
lemma G0e (p q r s) : inner ℝ (ex m p q 0 0+ex m p q 1 1) (ex m r s 0 0+ex m r s 1 1) = δ q s*g1 m p r+g2 m p s q r := by
  simp only [inner_add_left, inner_add_right, ex, m.G, g1, g2, s2, d00, d01, d10]
  linarith [m.Γ_swap_right (so p 0) (so s 0) (so q 0) (so r 0), m.Γ_swap_right (so p 0) (so s 1) (so q 0) (so r 1), m.Γ_swap_right (so p 1) (so s 0) (so q 1) (so r 0), m.Γ_swap_right (so p 1) (so s 1) (so q 1) (so r 1)]
lemma G1e (p q r s) : inner ℝ (ex m p q 0 0-ex m p q 1 1) (ex m r s 0 0-ex m r s 1 1) + 2*inner ℝ (ex m p q 0 1) (ex m r s 0 1) + 2*inner ℝ (ex m p q 1 0) (ex m r s 1 0) = 3*δ q s*g1 m p r-g2 m p s q r-2*g2 m p s r q := by
  have := G0e m p q r s
  --> this : inner ℝ (ex m p q 0 0 + ex m p q 1 1) (ex m r s 0 0 + ex m r s 1 1) = δ q s * g1 m p r + g2 m p s q r
  simp only [inner_add_left, inner_add_right, inner_sub_left, inner_sub_right, ex, m.G, g1, g2, s2, d00, d01, d10] at this ⊢
  linarith
lemma outside (n) (u : Fock) : ∑ r ∈ range n, (inner ℝ (m.a (so r 0) u) (m.a (so r 0) u) + inner ℝ (m.a (so r 1) u) (m.a (so r 1) u)) ≤ inner ℝ u (m.total 0 u+m.total 1 u) := by
  have h (s) (hs : s<2) := m.le_total s ((range n).image (so · s)) u (by simp [so]; /-> s : ℕ;  hs : s < 2  ⊢ ∀ a < n, s ≤ 1 -/ omega)
  --> h : ∀ s < 2, ∑ p ∈ image (fun x => so x s) (range n), inner ℝ ((m.a p) u) ((m.a p) u) ≤ inner ℝ u ((m.total s) u)
  have i (s) : Set.InjOn (so · s) (range n) := fun a _ b _ => by simp [so]
  simp only [sum_image (i _)] at h
  --> h : ∀ s < 2, ∑ x ∈ range n, inner ℝ ((m.a (so x s)) u) ((m.a (so x s)) u) ≤ inner ℝ u ((m.total s) u)
  rw [sum_add_distrib, inner_add_right]; /-> ⊢ ∑ x ∈ range n, inner ℝ ((m.a (so x 0)) u) ((m.a (so x 0)) u) + ∑ x ∈ range n, inner ℝ ((m.a (so x 1)) u) ((m.a (so x 1)) u) ≤ inner ℝ u ((m.total 0) u) + inner ℝ u ((m.total 1) u) -/ exact add_le_add (h 0 (by simp)) (h 1 (by simp))
lemma gq {ι} (I : Finset ι) (c : ι → ℝ) (u v : ι → Fock) : inner ℝ (∑ i ∈ I, c i • u i) (∑ i ∈ I, c i • v i) = ∑ i ∈ I, ∑ j ∈ I, c i*c j*inner ℝ (u i) (v j) := by
  rw [sum_inner]; simp only [inner_sum, real_inner_smul_left, real_inner_smul_right]; congr! 2; /-> x✝¹ : ι;  a✝¹ : x✝¹ ∈ I;  x✝ : ι;  a✝ : x✝ ∈ I  ⊢ c x✝ * (c x✝¹ * inner ℝ (u x✝¹) (v x✝)) = c x✝¹ * c x✝ * inner ℝ (u x✝¹) (v x✝) -/ ring
lemma out2 (n k) (v : ℕ → Fock) (N : ℝ) (h : ∀ i, m.total 0 (v i)+m.total 1 (v i) = N • v i) :
    psd k fun i j => N*inner ℝ (v i) (v j) - ∑ r ∈ range n, (inner ℝ (m.a (so r 0) (v i)) (m.a (so r 0) (v j)) + inner ℝ (m.a (so r 1) (v i)) (m.a (so r 1) (v j))) := by
  intro c
  have := sub_nonneg.2 (outside m n (∑ i ∈ range k, c i • v i))
  --> this : 0 ≤ inner ℝ (∑ i ∈ range k, c i • v i) ((m.total 0) (∑ i ∈ range k, c i • v i) + (m.total 1) (∑ i ∈ range k, c i • v i)) - ∑ r ∈ range n, (inner ℝ ((m.a (so r 0)) (∑ i ∈ range k, c i • v i)) ((m.a (so r 0)) (∑ i ∈ range k, c i • v i)) + inner ℝ ((m.a (so r 1)) (∑ i ∈ range k, c i • v i)) ((m.a (so r 1)) (∑ i ∈ range k, c i • v i)))
  simp only [map_sum, map_smul, ← sum_add_distrib, ← smul_add, h, gq] at this
  --> this : 0 ≤ ∑ i ∈ range k, ∑ j ∈ range k, c i * c j * inner ℝ (v i) (N • v j) - ∑ x ∈ range n, ∑ x_1 ∈ range k, ∑ x_2 ∈ range k, (c x_1 * c x_2 * inner ℝ ((m.a (so x 0)) (v x_1)) ((m.a (so x 0)) (v x_2)) + c x_1 * c x_2 * inner ℝ ((m.a (so x 1)) (v x_1)) ((m.a (so x 1)) (v x_2)))
  rw [sum_comm (s:=range n), ← sum_sub_distrib] at this
  --> this : 0 ≤ ∑ x ∈ range k, (∑ j ∈ range k, c x * c j * inner ℝ (v x) (N • v j) - ∑ x_1 ∈ range n, ∑ x_2 ∈ range k, (c x * c x_2 * inner ℝ ((m.a (so x_1 0)) (v x)) ((m.a (so x_1 0)) (v x_2)) + c x * c x_2 * inner ℝ ((m.a (so x_1 1)) (v x)) ((m.a (so x_1 1)) (v x_2))))
  refine this.trans_eq (sum_congr rfl fun i _ => ?_)
  --> i : ℕ;  x✝ : i ∈ range k
  --> ⊢ ∑ j ∈ range k, c i * c j * inner ℝ (v i) (N • v j) - ∑ x ∈ range n, ∑ x_1 ∈ range k, (c i * c x_1 * inner ℝ ((m.a (so x 0)) (v i)) ((m.a (so x 0)) (v x_1)) + c i * c x_1 * inner ℝ ((m.a (so x 1)) (v i)) ((m.a (so x 1)) (v x_1))) = …
  rw [sum_comm, ← sum_sub_distrib]; refine sum_congr rfl fun j _ => ?_
  --> j : ℕ;  x✝ : j ∈ range k
  --> ⊢ c i * c j * inner ℝ (v i) (N • v j) - ∑ x ∈ range n, (c i * c j * inner ℝ ((m.a (so x 0)) (v i)) ((m.a (so x 0)) (v j)) + c i * c j * inner ℝ ((m.a (so x 1)) (v i)) ((m.a (so x 1)) (v j))) = …
  simp only [← mul_add, ← mul_sum, real_inner_smul_right]; /-> ⊢ c i * c j * (N * inner ℝ (v i) (v j)) - c i * c j * ∑ i_1 ∈ range n, (inner ℝ ((m.a (so i_1 0)) (v i)) ((m.a (so i_1 0)) (v j)) + inner ℝ ((m.a (so i_1 1)) (v i)) ((m.a (so i_1 1)) (v j))) = c i * (N * inner ℝ (v i) (v j) - …) * c j -/ ring
def cA (N : ℝ) (γ : ℕ → ℕ → ℝ) (Γ : ℕ → ℕ → ℕ → ℕ → ℝ) (n p q : ℕ) : ℝ := (N-1)*γ p q - ∑ r ∈ range n, Γ p r q r
structure Rep (N : ℝ) (γ : ℕ → ℕ → ℝ) (Γ : ℕ → ℕ → ℕ → ℕ → ℝ) : Prop where
  γs : ∀ p q, γ p q = γ q p
  Γs : ∀ p q r s, Γ p q r s = Γ r s p q
  Γw : ∀ p q r s, Γ p q r s = Γ q p s r
  γp : ∀ n, psd n γ
  tr : ∀ n, ∑ r ∈ range n, γ r r ≤ N
  A : ∀ n k, psd k (cA N γ Γ n)
  H : ∀ n k, k ≤ n → psd k fun p q => 2*δ p q*(N-∑ r ∈ range n, γ r r) - cA N γ Γ n p q
  Q : ∀ n k, k ≤ n → ∑ p ∈ range k, cA N γ Γ n p p ≤ (N-1)*(N-∑ r ∈ range n, γ r r)
  G0 : ∀ (I : Finset (ℕ×ℕ)) (c : ℕ×ℕ → ℝ) (d : ℝ), 0 ≤ ∑ i ∈ I, ∑ j ∈ I, c i*c j*(δ i.2 j.2*γ i.1 j.1+Γ i.1 j.2 i.2 j.1) + 2*d*∑ i ∈ I, c i*γ i.1 i.2 + d^2
  G1 : ∀ (I : Finset (ℕ×ℕ)) (c : ℕ×ℕ → ℝ), 0 ≤ ∑ i ∈ I, ∑ j ∈ I, c i*c j*(3*δ i.2 j.2*γ i.1 j.1-Γ i.1 j.2 i.2 j.1-2*Γ i.1 j.2 j.1 i.2)
lemma rep {N : ℕ} (hN : cnt 0+cnt 1 = N) : Rep N (g1 m) (g2 m) := by
  have hN' : (N:ℝ) = cnt 0+cnt 1 := by exact_mod_cast hN.symm
  have ta (p) : m.total 0 (m.a p m.Ψ)+m.total 1 (m.a p m.Ψ) = (N-1:ℝ) • m.a p m.Ψ := by
    simp only [m.total_a, m.total_Ψ, map_smul, hN', δ]; /-> ⊢ ↑(cnt 0) • (m.a p) m.Ψ - (if p % 2 = 0 then 1 else 0) • (m.a p) m.Ψ + (↑(cnt 1) • (m.a p) m.Ψ - (if p % 2 = 1 then 1 else 0) • (m.a p) m.Ψ) = (↑(cnt 0) + ↑(cnt 1) - 1) • (m.a p) m.Ψ -/ split_ifs <;> first | omega | module
  have tc (p) : m.total 0 (m.c p m.Ψ)+m.total 1 (m.c p m.Ψ) = (N+1:ℝ) • m.c p m.Ψ := by
    simp only [m.total_c, m.total_Ψ, map_smul, hN', δ]; /-> ⊢ ↑(cnt 0) • (m.c p) m.Ψ + (if p % 2 = 0 then 1 else 0) • (m.c p) m.Ψ + (↑(cnt 1) • (m.c p) m.Ψ + (if p % 2 = 1 then 1 else 0) • (m.c p) m.Ψ) = (↑(cnt 0) + ↑(cnt 1) + 1) • (m.c p) m.Ψ -/ split_ifs <;> first | omega | module
  have A (n k) : psd k (cA N (g1 m) (g2 m) n) := by
    have h (s) := out2 m n k (fun p => m.a (so p s) m.Ψ) _ fun _ => ta _
    --> h : ∀ (s : ℕ), psd k fun i j => (↑N - 1) * inner ℝ ((m.a (so i s)) m.Ψ) ((m.a (so j s)) m.Ψ) - ∑ r ∈ range n, (inner ℝ ((m.a (so r 0)) ((m.a (so i s)) m.Ψ)) ((m.a (so r 0)) ((m.a (so j s)) m.Ψ)) + inner ℝ ((m.a (so r 1)) ((m.a (so i s)) m.Ψ)) ((m.a (so r 1)) ((m.a (so j s)) m.Ψ)))
    refine psd_congr (psd_add (h 0) (h 1)) fun i _ j _ => ?_
    --> i : ℕ;  x✝¹ : i < k;  j : ℕ;  x✝ : j < k  ⊢ (long)
    simp only [cA, g1, g2, s2, γ, Γ, sum_add_distrib]; ring
  have γs (p q) : g1 m p q = g1 m q p := sum_congr rfl fun _ _ => m.γ_comm ..
  refine ⟨γs, fun p q r s => sum_congr rfl fun _ _ => sum_congr rfl fun _ _ => m.Γ_comm .., fun p q r s => sum_comm.trans (sum_congr rfl fun _ _ => sum_congr rfl fun _ _ => Γsw ..), fun n => ?_, fun n => ?_, A, fun n k hk => ?_, fun n k hk => ?_, fun I c d => ?_, fun I c => ?_⟩
  --> n : ℕ  ⊢ psd n (g1 m)
  · unfold g1; simp only [s2]; /-> ⊢ psd n fun p q => m.γ (so p 0) (so q 0) + m.γ (so p 1) (so q 1) -/ exact psd_add (Fock.psd_inner _ _) (Fock.psd_inner _ _)
  --> n : ℕ  ⊢ ∑ r ∈ range n, g1 m r r ≤ ↑N
  · simpa only [m.total_Ψ, ← add_smul, real_inner_smul_right, m.normal, mul_one, g1, s2, γ, hN'] using outside m n m.Ψ
  --> n k : ℕ;  hk : k ≤ n
  --> ⊢ psd k fun p q => 2 * δ p q * (↑N - ∑ r ∈ range n, g1 m r r) - cA (↑N) (g1 m) (g2 m) n p q
  · have h (s) := out2 m n k (fun p => m.c (so p s) m.Ψ) _ fun _ => tc _
    --> h : ∀ (s : ℕ), psd k fun i j => (↑N + 1) * inner ℝ ((m.c (so i s)) m.Ψ) ((m.c (so j s)) m.Ψ) - ∑ r ∈ range n, (inner ℝ ((m.a (so r 0)) ((m.c (so i s)) m.Ψ)) ((m.a (so r 0)) ((m.c (so j s)) m.Ψ)) + inner ℝ ((m.a (so r 1)) ((m.c (so i s)) m.Ψ)) ((m.a (so r 1)) ((m.c (so j s)) m.Ψ)))
    refine psd_congr (psd_add (h 0) (h 1)) fun i hi j hj => ?_
    --> i : ℕ;  hi : i < k;  j : ℕ;  hj : j < k  ⊢ (long)
    have e (r p q) : inner ℝ (m.a r (m.c p m.Ψ)) (m.a r (m.c q m.Ψ)) = δ r p*(δ r q - m.γ q r) - δ r q*m.γ p r + δ p q*m.γ r r - m.Γ p r q r := by
      simp only [m.ac, inner_sub_left, inner_sub_right, m.G, real_inner_smul_left, real_inner_smul_right, m.normal]
      --> ⊢ δ r q * (δ r p * 1) - δ r q * inner ℝ ((m.c p) ((m.a r) m.Ψ)) m.Ψ - (δ r p * inner ℝ m.Ψ ((m.c q) ((m.a r) m.Ψ)) - (δ p q * m.γ r r - m.Γ r q r p)) = …
      rw [m.Γ_comm, Γsw, m.adjoint, adj', m.γ_comm p]; simp only [γ]; /-> ⊢ δ r q * (δ r p * 1) - δ r q * inner ℝ ((m.a r) m.Ψ) ((m.a p) m.Ψ) - (δ r p * inner ℝ ((m.a q) m.Ψ) ((m.a r) m.Ψ) - (δ p q * inner ℝ ((m.a r) m.Ψ) ((m.a r) m.Ψ) - m.Γ p r q r)) = δ r p * (δ r q - inner ℝ ((m.a q) m.Ψ) ((m.a r) m.Ψ)) - δ r q * inner ℝ ((m.a r) m.Ψ) ((m.a p) m.Ψ) + δ p q * inner ℝ ((m.a r) m.Ψ) ((m.a r) m.Ψ) - m.Γ p r q r -/ ring
    have d (a) (ha : a<k) (f : ℕ → ℝ) : ∑ r ∈ range n, δ r a*f r = f a := by simp [δ, ha.trans_le hk]
    simp only [e, m.inner_c, m.normal, d00, d01, d10, zero_mul, sum_add_distrib, sum_sub_distrib, d i hi, d j hj, sum_const_zero, cA, g2, s2, g1, ← mul_sum]
    simp only [γ, real_inner_comm (m.a (so i 0) m.Ψ) (m.a (so j 0) m.Ψ), real_inner_comm (m.a (so i 1) m.Ψ) (m.a (so j 1) m.Ψ)]; ring
  --> n k : ℕ;  hk : k ≤ n
  --> ⊢ ∑ p ∈ range k, cA (↑N) (g1 m) (g2 m) n p p ≤ (↑N - 1) * (↑N - ∑ r ∈ range n, g1 m r r)
  · have h := nu_nonneg m (range (2*n)) m.Ψ N
    --> h : 0 ≤ nu m m.Ψ (range (2 * n)) ↑↑N
    refine (sum_le_sum_of_subset_of_nonneg (range_mono hk) fun p hp _ => by simpa [hp] using A n n fun i => if i=p then 1 else 0).trans ?_
    --> ⊢ ∑ i ∈ range n, cA (↑N) (g1 m) (g2 m) n i i ≤ (↑N - 1) * (↑N - ∑ r ∈ range n, g1 m r r)
    simp only [nu, sum_so, m.normal, cA, g1, g2, s2, γ, Γ, sum_add_distrib, sum_sub_distrib, ← mul_sum, Int.cast_natCast] at h ⊢; linarith
  --> I : Finset (ℕ × ℕ);  c : ℕ × ℕ → ℝ;  d : ℝ
  --> ⊢ 0 ≤ ∑ i ∈ I, ∑ j ∈ I, c i * c j * (δ i.2 j.2 * g1 m i.1 j.1 + g2 m i.1 j.2 i.2 j.1) + 2 * d * ∑ i ∈ I, c i * g1 m i.1 i.2 + d ^ 2
  · have := real_inner_self_nonneg (x := ∑ i ∈ I, c i • (ex m i.1 i.2 0 0+ex m i.1 i.2 1 1) + d • m.Ψ)
    --> this : 0 ≤ inner ℝ (∑ i ∈ I, c i • (ex m i.1 i.2 0 0 + ex m i.1 i.2 1 1) + d • m.Ψ) (∑ i ∈ I, c i • (ex m i.1 i.2 0 0 + ex m i.1 i.2 1 1) + d • m.Ψ)
    rw [real_inner_add_add_self, gq] at this
    --> this : 0 ≤ ∑ i ∈ I, ∑ j ∈ I, c i * c j * inner ℝ … (ex m j.1 j.2 0 0 + ex m j.1 j.2 1 1) + 2 * inner ℝ (∑ i ∈ I, …) (d • m.Ψ) + inner ℝ (d • m.Ψ) (d • m.Ψ)
    simp only [G0e] at this
    --> this : 0 ≤ ∑ x ∈ I, ∑ x_1 ∈ I, c x * c x_1 * (δ x.2 x_1.2 * g1 m x.1 x_1.1 + g2 m x.1 x_1.2 x.2 x_1.1) + … + inner ℝ (d • m.Ψ) (d • m.Ψ)
    simp only [real_inner_smul_right] at this
    --> this : 0 ≤ … + 2 * (d * inner ℝ … m.Ψ) + d * inner ℝ (d • m.Ψ) m.Ψ
    simp only [real_inner_smul_left, sum_inner, m.normal, inner_add_left, ex, m.adjoint, g1, s2, γ] at this ⊢; linarith
  --> I : Finset (ℕ × ℕ);  c : ℕ × ℕ → ℝ
  --> ⊢ 0 ≤ ∑ i ∈ I, ∑ j ∈ I, c i * c j * (3 * δ i.2 j.2 * g1 m i.1 j.1 - g2 m i.1 j.2 i.2 j.1 - 2 * g2 m i.1 j.2 j.1 i.2)
  · have h (u : ℕ×ℕ → Fock) := (real_inner_self_nonneg).trans_eq (gq I c u u)
    --> h : ∀ (u : ℕ × ℕ → Fock), 0 ≤ ∑ i ∈ I, ∑ j ∈ I, c i * c j * inner ℝ (u i) (u j)
    simp only [← G1e, mul_add, mul_left_comm _ (2:ℝ), sum_add_distrib, ← mul_sum]
    --> ⊢ 0 ≤ ∑ x ∈ I, ∑ x_1 ∈ I, c x * c x_1 * inner ℝ (ex m x.1 x.2 0 0 - ex m x.1 x.2 1 1) (ex m x_1.1 x_1.2 0 0 - ex m x_1.1 x_1.2 1 1) + 2 * ∑ i ∈ I, ∑ i_1 ∈ I, c i * c i_1 * inner ℝ (ex m i.1 i.2 0 1) (ex m i_1.1 i_1.2 0 1) + 2 * ∑ i ∈ I, ∑ i_1 ∈ I, c i * c i_1 * inner ℝ (ex m i.1 i.2 1 0) (ex m i_1.1 i_1.2 1 0)
    linarith [h fun i => ex m i.1 i.2 0 0-ex m i.1 i.2 1 1, h fun i => ex m i.1 i.2 0 1, h fun i => ex m i.1 i.2 1 0]
def T2 (n : ℕ) (f : ℕ → ℕ → ℝ) : ℝ := ∑ p ∈ range n, ∑ q ∈ range n, f p q
def T4 (n : ℕ) (f : ℕ → ℕ → ℕ → ℕ → ℝ) : ℝ := ∑ p ∈ range n, ∑ q ∈ range n, ∑ r ∈ range n, ∑ s ∈ range n, f p q r s
lemma T4a (n f) : T4 n f = T4 n fun p q r s => f q p r s := sum_comm
lemma T4b (n f) : T4 n f = T4 n fun p q r s => f p r q s := sum_congr rfl fun _ _ => sum_comm
lemma T4c (n f) : T4 n f = T4 n fun p q r s => f p q s r := sum_congr rfl fun _ _ => sum_congr rfl fun _ _ => sum_comm
lemma lift_all {N up n : ℕ} {nuc : List (ℝ×Space)} {φ : ℕ → Space → ℝ} {M : ℕ → ℕ → ℝ} {X : ℕ → ℕ → ℕ → ℕ → ℝ} {e c E P : ℝ}
    (hup : up ≤ N) (hφ : ∀ p<n, Rapid (φ p)) (hS : psd n fun p q => δ p q-∫ x, φ p x*φ q x)
    (h1 : ∀ u, Test u → e*(∫ x, u x^2) + quad n M (fun p => ∫ x, φ p x*u x) ≤ form₁ (fun x => -(nuc.map fun n => n.1/‖x-n.2‖).sum) u u)
    (h2 : ∀ u : Config 2 → ℝ, Test u → 0 ≤ (∫ y, (1/‖y 0-y 1‖+c)*u y^2) + T4 n fun p q r s => X p q r s*((∫ y, φ p (y 0)*φ q (y 1)*u y)*∫ y, φ r (y 0)*φ s (y 1)*u y))
    (h3 : ∀ γ Γ, Rep N γ Γ → E ≤ T2 n (fun p q => M p q*γ p q) - T4 n (fun p q r s => X p q r s*Γ p q r s)/2)
    (hP : ∑ i : Fin N, ∑ _j ∈ Iio i, c = P) :
    N*e+E-P+nuclearRepulsion nuc ≤ (molecule N up nuc).groundEnergy := by
  refine (regular_molecule _ _ _).le_groundEnergy_iff_states.2 fun ψ ⟨a,b,hp,hn⟩ => ?_
  --> ψ : (Fin N → Space) → ℝ;  x✝ : (molecule N up nuc).IsState ψ;  a : ContDiff ℝ (↑⊤) ψ
  --> b : HasCompactSupport ψ;  hp : (molecule N up nuc).Allowed ψ;  hn : ∫ (x : Fin N → Space), ψ x ^ 2 = 1
  --> ⊢ ↑N * e + E - P + nuclearRepulsion nuc ≤ (molecule N up nuc).energy ψ
  have hψ : Test ψ := ⟨a,b⟩
  have hr : Rapid ψ := hψ.trial.rapid
  have dv (p s) (hs : s<2) : so p s/2 = p ∧ so p s%2 = s := by unfold so; /-> ⊢ (2 * p + s) / 2 = p ∧ (2 * p + s) % 2 = s -/ omega
  have lt (p s) (hp : p ∈ range n) (hs : s ∈ range 2) : so p s<2*n := by simp only [mem_range, so] at *; /-> dv : ∀ (p s : ℕ), s < 2 → (2 * p + s) / 2 = p ∧ (2 * p + s) % 2 = s;  hp : p < n;  hs : s < 2  ⊢ 2 * p + s < 2 * n -/ omega
  obtain ⟨m,m1,m2⟩ := exists_spinOrbitals (n:=2*n) (·%2) (f:=fun p => φ (p/2)) hup hp hr hn (fun p hp => hφ _ (by omega)) (by
    --> ⊢ psd (2 * n) fun p q => δ p q - δ (p % 2) (q % 2) * ∫ (y : Space), φ (p / 2) y * φ (q / 2) y
    intro x; refine (add_nonneg (hS fun i => x (so i 0)) (hS fun i => x (so i 1))).trans_eq ?_
    --> x : ℕ → ℝ
    --> ⊢ ∑ i ∈ range n, ∑ j ∈ range n, x (so i 0) * (fun p q => δ p q - ∫ (x : Space), φ p x * φ q x) i j * x (so j 0) + ∑ i ∈ range n, ∑ j ∈ range n, x (so i 1) * (fun p q => δ p q - ∫ (x : Space), φ p x * φ q x) i j * x (so j 1) = ∑ i ∈ range (2 * n), ∑ j ∈ range (2 * n), x i * (fun p q => …) i j * x j
    simp only [sum_so, ← sum_add_distrib, d00, d01, d10]; simp [dv, δ])
  --> m : SpinOrbitals (fun x => x % 2) (spinCount N up)
  --> m1 : ∀ p < 2 * n, ∀ q < 2 * n, p % 2 = q % 2 → m.γ p q = spinRdm₁ up ψ (p % 2) (φ (p / 2)) (φ (q / 2))
  --> m2 : ∀ p < 2 * n, ∀ q < 2 * n, ∀ r < 2 * n, ∀ s < 2 * n, p % 2 = r % 2 → q % 2 = s % 2 → m.Γ p q r s = spinRdm₂ up ψ (p % 2) (q % 2) (φ (p / 2)) (φ (q / 2)) (φ (r / 2)) (φ (s / 2))
  have R := h3 _ _ (rep m (by simp [spinCount]; /-> ⊢ up + (N - up) = N -/ omega))
  --> R : E ≤ (T2 n fun p q => M p q * g1 m p q) - (T4 n fun p q r s => X p q r s * g2 m p q r s) / 2
  set v : Space → ℝ := fun x => -(nuc.map fun n => n.1/‖x-n.2‖).sum with hv
  have wv : Weight v := by rw [hv]; /-> ⊢ Weight fun x => -(List.map (fun n => n.1 / ‖x - n.2‖) nuc).sum -/ fun_prop
  have A (s) := lift_spin (e:=e) (t:=range n) (M:=fun p q => -M p q) (f:=φ) s hup hψ wv (fun p hp => hφ p (mem_range.1 hp)) (fun u hu => by
    --> s : ℕ;  u : Space → ℝ;  hu : Test u
    --> ⊢ e * ∫ (y : Space), u y ^ 2 ≤ form₁ v u u + ∑ a ∈ range n, ∑ b ∈ range n, -M a b * ((∫ (y : Space), φ a y * u y) * ∫ (y : Space), φ b y * u y)
    have := h1 u hu; simp only [quad, mul_comm _ (M _ _), mul_assoc] at this; simp only [neg_mul, sum_neg_distrib]; /-> this : (e * ∫ (x : Space), u x ^ 2) + ∑ x ∈ range n, ∑ x_1 ∈ range n, M x x_1 * ((∫ (x_2 : Space), φ x x_2 * u x_2) * ∫ (x : Space), φ x_1 x * u x) ≤ form₁ v u u  ⊢ e * ∫ (y : Space), u y ^ 2 ≤ form₁ v u u + -∑ x ∈ range n, ∑ x_1 ∈ range n, M x x_1 * ((∫ (y : Space), φ x y * u y) * ∫ (y : Space), φ x_1 y * u y) -/ linarith)
  --> A : ∀ (s : ℕ), (↑(spinCount N up s) * e * ∫ (x : Config N), ψ x ^ 2) - ∑ a ∈ range n, ∑ b ∈ range n, -M a b * spinRdm₁ up ψ s (φ a) (φ b) ≤ ∑ i with spin up i = s, ((∫ (x : Config N), gradSqOf i ψ x) / 2 + ∫ (x : Config N), v (x i) * ψ x ^ 2)
  have A := add_spins (A 0) (A 1)
  --> A : (↑(spinCount N up 0) * e * ∫ (x : Config N), ψ x ^ 2) - ∑ a ∈ range n, ∑ b ∈ range n, -M a b * spinRdm₁ up ψ 0 (φ a) (φ b) + ((↑(spinCount N up 1) * e * ∫ (x : Config N), ψ x ^ 2) - ∑ a ∈ range n, ∑ b ∈ range n, -M a b * spinRdm₁ up ψ 1 (φ a) (φ b)) ≤ ∑ i, …
  have B (s t) := lift_pairs (I:=range n ×ˢ range n) (M:=fun a b => -X a.1 a.2 b.1 b.2) (f:=fun a => φ a.1) (g:=fun a => φ a.2) (w:=fun y => 1/‖y 0-y 1‖+c) s t hp hψ (by fun_prop)
    (fun a ha => by simp at ha; exact ⟨hφ _ ha.1, hφ _ ha.2⟩) (fun u hu _ => by
      --> s t : ℕ;  u : (Fin 2 → Space) → ℝ;  hu : Test u;  x✝ : s = t → Pauli 2 u
      --> ⊢ ∑ a ∈ range n ×ˢ range n, ∑ b ∈ range n ×ˢ range n, -X a.1 a.2 b.1 b.2 * ((∫ (y : Fin 2 → Space), φ a.1 (y 0) * φ a.2 (y 1) * u y) * ∫ (y : Fin 2 → Space), φ b.1 (y 0) * φ b.2 (y 1) * u y) ≤ ∫ (y : Config 2), (1 / ‖y 0 - y 1‖ + c) * u y ^ 2
      have := h2 u hu; simp only [sum_product, neg_mul, sum_neg_distrib, T4] at this ⊢; linarith)
  --> B : ∀ (s t : ℕ), ∑ a ∈ range n ×ˢ range n, ∑ b ∈ range n ×ˢ range n, -X a.1 a.2 b.1 b.2 * spinRdm₂ up ψ s t (φ a.1) (φ a.2) (φ b.1) (φ b.2) ≤ ∑ i with spin up i = s, ∑ j with spin up j = t ∧ j ≠ i, ∫ (x : Config N), (1 / ‖![x i, x j] 0 - ![x i, x j] 1‖ + c) * ψ x ^ 2
  have B := sum_le_sum (s:=range 2) fun s _ => sum_le_sum (s:=range 2) fun t _ => B s t
  --> B : ∑ i ∈ range 2, ∑ i_1 ∈ range 2, ∑ a ∈ range n ×ˢ range n, ∑ b ∈ range n ×ˢ range n, -X a.1 a.2 b.1 b.2 * spinRdm₂ up ψ i i_1 (φ a.1) (φ a.2) (φ b.1) (φ b.2) ≤ ∑ i ∈ range 2, ∑ i_1 ∈ range 2, ∑ i with spin up i = i, ∑ j with spin up j = i_1 ∧ j ≠ i, …
  rw [← sum_pairs_by_spin] at B
  --> B : … ≤ ∑ i, ∑ j < i, ((∫ (x : Config N), …) + ∫ (x : Config N), (1 / ‖![x j, x i] 0 - ![x j, x i] 1‖ + c) * ψ x ^ 2)
  have e1 : T2 n (fun p q => M p q*g1 m p q) = T2 n fun p q => M p q*∑ s ∈ range 2, spinRdm₁ up ψ s (φ p) (φ q) := by
    refine sum_congr rfl fun p hp => sum_congr rfl fun q hq => congrArg _ (sum_congr rfl fun s hs => ?_)
    --> p : ℕ;  hp : p ∈ range n;  q : ℕ;  hq : q ∈ range n;  s : ℕ;  hs : s ∈ range 2
    --> ⊢ m.γ (so p s) (so q s) = spinRdm₁ up ψ s (φ p) (φ q)
    have := m1 _ (lt p s hp hs) _ (lt q s hq hs); /-> this : so p s % 2 = so q s % 2 → m.γ (so p s) (so q s) = spinRdm₁ up ψ (so p s % 2) (φ (so p s / 2)) (φ (so q s / 2)) -/ simpa [dv _ s (mem_range.1 hs)] using this
  have e2 : T4 n (fun p q r s => X p q r s*g2 m p q r s) = T4 n fun p q r s => X p q r s*∑ a ∈ range 2, ∑ b ∈ range 2, spinRdm₂ up ψ a b (φ p) (φ q) (φ r) (φ s) := by
    refine sum_congr rfl fun p hp => sum_congr rfl fun q hq => sum_congr rfl fun r hr => sum_congr rfl fun s hs => congrArg _ (sum_congr rfl fun a ha => sum_congr rfl fun b hb => ?_)
    --> p : ℕ;  hp : p ∈ range n;  q : ℕ;  hq : q ∈ range n;  r : ℕ;  hr : r ∈ range n;  s : ℕ
    --> hs : s ∈ range n;  a : ℕ;  ha : a ∈ range 2;  b : ℕ;  hb : b ∈ range 2
    --> ⊢ m.Γ (so p a) (so q b) (so r a) (so s b) = spinRdm₂ up ψ a b (φ p) (φ q) (φ r) (φ s)
    have := m2 _ (lt p a hp ha) _ (lt q b hq hb) _ (lt r a hr ha) _ (lt s b hs hb); /-> this : so p a % 2 = so r a % 2 → so q b % 2 = so s b % 2 → m.Γ (so p a) (so q b) (so r a) (so s b) = spinRdm₂ up ψ (so p a % 2) (so q b % 2) (φ (so p a / 2)) (φ (so q b / 2)) (φ (so r a / 2)) (φ (so s b / 2)) -/ simpa [dv _ a (mem_range.1 ha), dv _ b (mem_range.1 hb)] using this
  have e3 (i j : Fin N) : (∫ x : Config N, (1/‖x i-x j‖+c)*ψ x^2)+(∫ x : Config N, (1/‖x j-x i‖+c)*ψ x^2) = 2*((∫ x, 1/‖x i-x j‖*ψ x^2)+c) := by
    simp only [show ∀ x : Config N, ‖x j-x i‖ = ‖x i-x j‖ from fun x => norm_sub_rev _ _, add_mul]
    --> ⊢ (∫ (x : Config N), 1 / ‖x i - x j‖ * ψ x ^ 2 + c * ψ x ^ 2) + ∫ (x : Config N), 1 / ‖x i - x j‖ * ψ x ^ 2 + c * ψ x ^ 2 = …
    rw [integral_add (by fun_prop) (by fun_prop), integral_const_mul, hn]; /-> ⊢ (∫ (a : Config N), 1 / ‖a i - a j‖ * ψ a ^ 2) + c * 1 + ((∫ (a : Config N), 1 / ‖a i - a j‖ * ψ a ^ 2) + c * 1) = … -/ ring
  simp only [Matrix.cons_val_zero, Matrix.cons_val_one, e3, ← mul_sum] at B
  --> B : … ≤ 2 * ∑ i, ∑ i_1 < i, ((∫ (x : Fin N → Space), 1 / ‖x i - x i_1‖ * ψ x ^ 2) + c)
  have e4 (x : Config N) : (molecule N up nuc).potential x*ψ x^2 = ∑ i, ∑ j ∈ Iio i, 1/‖x i-x j‖*ψ x^2 + ∑ i, v (x i)*ψ x^2 + nuclearRepulsion nuc*ψ x^2 := by
    simp only [molecule, coulomb, ← sum_mul, hv, sum_sub_distrib, sum_neg_distrib]; /-> ⊢ (∑ x_1, ∑ j < x_1, 1 / ‖x x_1 - x j‖ - ∑ x_1, (List.map (fun n => n.1 / ‖x x_1 - n.2‖) nuc).sum + nuclearRepulsion nuc) * ψ x ^ 2 = (∑ i, ∑ i_1 < i, 1 / ‖x i - x i_1‖) * ψ x ^ 2 + (-∑ x_1, (List.map (fun n => n.1 / ‖x x_1 - n.2‖) nuc).sum) * ψ x ^ 2 + nuclearRepulsion nuc * ψ x ^ 2 -/ ring
  rw [energy_eq (regular_molecule _ _ _).weight hψ.trial]; simp only [e4]; clear_value v
  --> ⊢ … ≤ ∑ i, (∫ (x : Config N), gradSqOf i ψ x) / (2 * (molecule N up nuc).mass i) + ∫ (x : Fin N → Space), ∑ i, ∑ j < i, 1 / ‖x i - x j‖ * ψ x ^ 2 + ∑ i, v (x i) * ψ x ^ 2 + nuclearRepulsion nuc * ψ x ^ 2
  simp (disch := fun_prop) only [integral_add, integral_finsetSum, integral_const_mul, hn]
  --> ⊢ … ≤ … + (((∑ x, ∑ i < x, ∫ (a : Fin N → Space), 1 / ‖a x - a i‖ * ψ a ^ 2) + ∑ i, ∫ (a : Fin N → Space), v (a i) * ψ a ^ 2) + nuclearRepulsion nuc * 1)
  rw [e1,e2] at R
  --> R : E ≤ (T2 n fun p q => M p q * ∑ s ∈ range 2, spinRdm₁ up ψ s (φ p) (φ q)) - (T4 n fun p q r s => X p q r s * ∑ a ∈ range 2, ∑ b ∈ range 2, spinRdm₂ up ψ a b (φ p) (φ q) (φ r) (φ s)) / 2
  simp only [T2, T4, s2, mul_add, sum_add_distrib, sum_product, neg_mul, sum_neg_distrib, hP, hn, molecule, mul_one, spinCount, if_true, one_ne_zero, if_false, Nat.cast_sub hup] at R A B ⊢
  --> A : ↑up * e - -∑ x ∈ range n, ∑ x_1 ∈ range n, M x x_1 * spinRdm₁ up ψ 0 (φ x) (φ x_1) + ((↑N - ↑up) * e - -∑ x ∈ range n, ∑ x_1 ∈ range n, M x x_1 * spinRdm₁ up ψ 1 (φ x) (φ x_1)) ≤ ∑ x, (∫ (x_1 : Config N), gradSqOf x ψ x_1) / 2 + ∑ x, ∫ (x_1 : Config N), v (x_1 x) * ψ x_1 ^ 2
  --> ⊢ … ≤ ∑ x, (∫ (x_1 : Config N), gradSqOf x ψ x_1) / 2 + (… + nuclearRepulsion nuc)
  linarith
end W
end
end

-- Module Blk
section
noncomputable section
namespace W
open QM Numerics Finset
lemma blk1 {ι} {I : Finset ι} {l : ι → ℕ} {B} (h : ∀ i ∈ I, l i<B) (nk : ℕ → ℕ) (L : ι → ℕ → ℝ) (d : ℕ → ℕ → ℝ) (g : ι → ℝ) :
    ∑ b ∈ range B, ∑ k ∈ range (nk b), d b k*∑ i ∈ I, (if l i=b then L i k else 0)*g i = ∑ i ∈ I, (∑ k ∈ range (nk (l i)), d (l i) k*L i k)*g i := by
  simp only [mul_sum, sum_comm (t:=I)]; refine sum_congr rfl fun i hi => ?_
  --> i : ι;  hi : i ∈ I
  --> ⊢ ∑ x ∈ range B, ∑ x_1 ∈ range (nk x), d x x_1 * ((if l i = x then L i x_1 else 0) * g i) = …
  simp [h i hi, sum_mul, mul_assoc]
lemma blk2 {ι} {I : Finset ι} {l : ι → ℕ} {B} (h : ∀ i ∈ I, l i<B) (nk : ℕ → ℕ) (L : ι → ℕ → ℝ) (g : ι → ι → ℝ) :
    ∑ b ∈ range B, ∑ k ∈ range (nk b), ∑ i ∈ I, ∑ j ∈ I, (if l i=b then L i k else 0)*(if l j=b then L j k else 0)*g i j =
    ∑ i ∈ I, ∑ j ∈ I, (if l i=l j then ∑ k ∈ range (nk (l i)), L i k*L j k else 0)*g i j := by
  simp only [sum_comm (s:=range _) (t:=I)]; refine sum_congr rfl fun i hi => sum_congr rfl fun j hj => ?_
  --> i : ι;  hi : i ∈ I;  j : ι;  hj : j ∈ I
  --> ⊢ ∑ x ∈ range B, ∑ x_1 ∈ range (nk x), ((if l i = x then L i x_1 else 0) * if l j = x then L j x_1 else 0) * g i j = …
  simp [h j hj, sum_mul]; split_ifs with e; rw [e]; /-> e : ¬l i = l j  ⊢ 0 = 0 -/ rfl
lemma T4d (n) (Z : ℕ → ℕ → ℕ → ℕ → ℝ) (γ : ℕ → ℕ → ℝ) : T4 n (fun p q r s => Z p q r s*(SpinOrbitals.δ q s*γ p r)) = T2 n fun p r => (∑ q ∈ range n, Z p q r q)*γ p r := by
  rw [T4b]; refine sc fun p _ => sc fun r _ => ?_; simp only [sum_mul]; exact sc fun q hq => by simp [SpinOrbitals.δ, hq]
lemma T2add (n) (f g : ℕ → ℕ → ℝ) : T2 n (fun p q => f p q+g p q) = T2 n f+T2 n g := by simp only [T2, sum_add_distrib]
lemma T2mul (n c) (f : ℕ → ℕ → ℝ) : T2 n (fun p q => c*f p q) = c*T2 n f := by simp only [T2, mul_sum]
lemma T4add (n) (f g : ℕ → ℕ → ℕ → ℕ → ℝ) : T4 n (fun p q r s => f p q r s+g p q r s) = T4 n f+T4 n g := by simp only [T4, sum_add_distrib]
lemma T4sub (n) (f g : ℕ → ℕ → ℕ → ℕ → ℝ) : T4 n (fun p q r s => f p q r s-g p q r s) = T4 n f-T4 n g := by simp only [T4, sum_sub_distrib]
lemma T4mul (n c) (f : ℕ → ℕ → ℕ → ℕ → ℝ) : T4 n (fun p q r s => c*f p q r s) = c*T4 n f := by simp only [T4, mul_sum]
lemma T4t (n f) : T4 n f = T4 n fun p q r s => f r s p q := by rw [T4b, T4a, T4c, T4b]
lemma blocks {N B : ℕ} {l pos sz : ℕ → ℕ} {mem : ℕ → ℕ → ℕ} (h1 : ∀ b<B, ∀ k< sz b, mem b k<N ∧ l (mem b k)=b ∧ pos (mem b k)=k)
    (h2 : ∀ a<N, l a<B ∧ pos a< sz (l a) ∧ mem (l a) (pos a)=a) {R X : ℕ → ℕ → ℝ} (h0 : ∀ a<N, ∀ b<N, l a≠l b → R a b=0 ∧ X a b=0) (z : ℕ → ℝ)
    (H : ∀ b<B, ∀ z : ℕ → ℝ, ∃ c : ℕ → ℝ, 0 ≤ 2*∑ i ∈ range (sz b), c i*z i - quad (sz b) (fun i j => R (mem b i) (mem b j)) c + quad (sz b) (fun i j => X (mem b i) (mem b j)) z) :
    ∃ c : ℕ → ℝ, 0 ≤ 2*∑ i ∈ range N, c i*z i - quad N R c + quad N X z := by
  have S (f : ℕ → ℝ) : ∑ a ∈ range N, f a = ∑ b ∈ range B, ∑ k ∈ range (sz b), f (mem b k) := by
    simpa using sparse2 (n:=N) (n':=1) (m:=B) sz mem (fun _ _ => 0) (fun r _ => l r) (fun r _ => pos r) (fun r _ => f r) (by simpa using h1) (fun r hr s hs => .inl (by have := h2 r hr; /-> r : ℕ;  hr : r < N;  s : ℕ;  hs : s < 1;  this : l r < B ∧ pos r < sz (l r) ∧ mem (l r) (pos r) = r  ⊢ l r < B ∧ pos r < sz (l r) ∧ mem (l r) (pos r) = r ∧ 0 = s -/ omega))
  have Q (A : ℕ → ℕ → ℝ) (h : ∀ a<N, ∀ b<N, l a≠l b → A a b=0) (c) : quad N A c = ∑ b ∈ range B, quad (sz b) (fun i j => A (mem b i) (mem b j)) fun i => c (mem b i) := by
    rw [quad, S]; refine sc fun b hb => sc fun i hi => ?_
    --> b : ℕ;  hb : b < B;  i : ℕ;  hi : i < sz b
    --> ⊢ ∑ j ∈ range N, c (mem b i) * A (mem b i) j * c j = ∑ j ∈ range (sz b), (fun i => c (mem b i)) i * (fun i j => A (mem b i) (mem b j)) i j * (fun i => c (mem b i)) j
    rw [S, sum_eq_single_of_mem b (mem_range.2 hb)]; intro d hd ne; refine W.sz fun j hj => ?_
    --> d : ℕ;  hd : d ∈ range B;  ne : d ≠ b;  j : ℕ;  hj : j < sz d
    --> ⊢ c (mem b i) * A (mem b i) (mem d j) * c (mem d j) = 0
    have u := h1 b hb i hi; have v := h1 d (mem_range.1 hd) j hj
    --> u : mem b i < N ∧ l (mem b i) = b ∧ pos (mem b i) = i
    --> v : mem d j < N ∧ l (mem d j) = d ∧ pos (mem d j) = j
    rw [h _ u.1 _ v.1 (by omega)]; /-> ⊢ c (mem b i) * 0 * c (mem d j) = 0 -/ simp
  choose! c hc using fun b hb => H b hb fun i => z (mem b i)
  --> c : ℕ → ℕ → ℝ
  --> hc : ∀ b < B, 0 ≤ 2 * ∑ i ∈ range (sz b), c b i * z (mem b i) - quad (sz b) (fun i j => R (mem b i) (mem b j)) (c b) + quad (sz b) (fun i j => X (mem b i) (mem b j)) fun i => z (mem b i)
  use fun a => c (l a) (pos a)
  --> ⊢ 0 ≤ (2 * ∑ i ∈ range N, (fun a => c (l a) (pos a)) i * z i - quad N R fun a => c (l a) (pos a)) + quad N X z
  rw [S, Q R fun a x b y w => (h0 a x b y w).1, Q X fun a x b y w => (h0 a x b y w).2, mul_sum, ← sum_sub_distrib, ← sum_add_distrib]
  --> ⊢ 0 ≤ ∑ x ∈ range B, ((2 * ∑ k ∈ range (sz x), (fun a => c (l a) (pos a)) (mem x k) * z (mem x k) - quad (sz x) (fun i j => R (mem x i) (mem x j)) fun i => c (l (mem x i)) (pos (mem x i))) + quad (sz x) (fun i j => X (mem x i) (mem x j)) fun i => z (mem x i))
  refine sum_nonneg fun b hb => (hc b (mem_range.1 hb)).trans_eq ?_
  --> b : ℕ;  hb : b ∈ range B
  --> ⊢ (2 * ∑ i ∈ range (sz b), c b i * z (mem b i) - quad (sz b) (fun i j => R (mem b i) (mem b j)) (c b) + quad (sz b) (fun i j => X (mem b i) (mem b j)) fun i => z (mem b i)) = (2 * ∑ k ∈ range (sz b), (fun a => c (l a) (pos a)) (mem b k) * z (mem b k) - quad (sz b) (fun i j => R (mem b i) (mem b j)) fun i => c (l (mem b i)) (pos (mem b i))) + quad (sz b) (fun i j => X (mem b i) (mem b j)) fun i => z (mem b i)
  have e : ∀ k ∈ range (sz b), c (l (mem b k)) (pos (mem b k)) = c b k := fun k hk => by obtain ⟨_,u,v⟩ := h1 b (mem_range.1 hb) k (mem_range.1 hk); /-> k : ℕ;  hk : k ∈ range (sz b);  left✝ : mem b k < N;  u : l (mem b k) = b;  v : pos (mem b k) = k  ⊢ c (l (mem b k)) (pos (mem b k)) = c b k -/ rw [u,v]
  simp +contextual only [quad, e]
lemma U1_int (s t k : ℕ) {p} (hp : 0<p) : Integrable fun z => Hh s z*Hh t z*G2 p z*(‖z‖^2)^k := …  -- left out, as it's much like another proof
lemma line_int {a b : ℝ} (ha : 0<a) (hb : 0<b) (A i B j) : Integrable fun z => Gaussian.line a A i z*Gaussian.line b B j z := by
  have h {a : ℝ} (ha : 0<a) (A i) : Rapid (Gaussian.line a A i) := by
    have : Trial fun z : ℝ => (z-A)^i*Real.exp (-a*‖z-A‖^2) := by fun_prop (disch := positivity)
    simp only [Real.norm_eq_abs, sq_abs] at this; /-> this : Trial fun z => (z - A) ^ i * Real.exp (-a * (z - A) ^ 2) -/ exact this.rapid
  exact ((h ha A i).mul_slow (h hb B j).slow).integrable
def ip (f g : Space → ℝ) : ℝ := ∫ x, f x*g x
lemma ip_comm (f g) : ip f g = ip g f := by simp only [ip, mul_comm]
lemma ip_self (f) : ip f f = ∫ x, f x^2 := by simp only [ip, sq]
lemma ip_bil : Bil ip := by
  have h : ∀ n c a b, (∀ i<n, Rapid (a i)) → Rapid b → ip (comb n c a) b = ∑ i ∈ range n, c i*ip (a i) b := fun n c a b ha hb =>
    int_lin (fun i hi => ((ha i hi).mul_slow hb.slow).integrable) (by simp [comb, sum_mul, mul_assoc])
  exact ⟨h, fun n c a b => by simp only [ip_comm b]; /-> n : ℕ;  c : ℕ → ℝ;  a : ℕ → Space → ℝ;  b : Space → ℝ  ⊢ (∀ i < n, Rapid (a i)) → Rapid b → ip (comb n c a) b = ∑ x ∈ range n, c x * ip (a x) b -/ exact h n c a b⟩
lemma comb_t {n c} {b : ℕ → Space → ℝ} (h : ∀ i<n, Trial (b i)) : Trial (comb n c b) := Trial.sum _ fun i hi => (h i (mem_range.1 hi)).tempered_mul (Tempered.const _)
structure Sd (V u h : Space → ℝ) : Prop where
  t : Trial u
  r : Rapid h
  e : ∀ f, Trial f → form₁ V u f = ip h f
lemma Sd.comb {V n c} {u h : ℕ → Space → ℝ} (hV : Weight V) (H : ∀ i<n, Sd V (u i) (h i)) : Sd V (comb n c u) (comb n c h) := by
  refine ⟨comb_t fun i hi => (H i hi).t, comb_r fun i hi => (H i hi).r, fun f hf => ?_⟩
  --> f : Space → ℝ;  hf : Trial f  ⊢ form₁ V (W.comb n c u) f = ip (W.comb n c h) f
  have := form₁_sum_sum (w:=fun _ => f) hV (range n) (range 1) c (fun _ => 1) (fun i hi => (H i (mem_range.1 hi)).t) (fun _ _ => hf)
  --> this : (form₁ V (fun x => ∑ i ∈ range n, c i * u i x) fun x => ∑ j ∈ range 1, 1 * f x) = ∑ i ∈ range n, ∑ j ∈ range 1, c i * form₁ V (u i) f * 1
  simp only [sum_range_one, one_mul, mul_one] at this
  --> this : (form₁ V (fun x => ∑ i ∈ range n, c i * u i x) fun x => f x) = ∑ x ∈ range n, c x * form₁ V (u x) f
  rw [ip_bil.l _ _ _ _ (fun i hi => (H i hi).r) hf.rapid]; /-> ⊢ form₁ V (W.comb n c u) f = ∑ i ∈ range n, c i * ip (h i) f -/ exact this.trans (sc fun i hi => by rw [(H i hi).e f hf])
lemma ip_sub {f g h} (hf : Rapid f) (hg : Rapid g) (hh : Rapid h) : ip f (fun x => g x-h x) = ip f g-ip f h := by
  simp only [ip, mul_sub]; /-> ⊢ ∫ (x : Space), f x * g x - f x * h x = (∫ (x : Space), f x * g x) - ∫ (x : Space), f x * h x -/ exact integral_sub (by fun_prop) (by fun_prop)
lemma step {V : Space → ℝ} (hV : Weight V) {n δ} (hδ : 0<δ) {v h χ : ℕ → Space → ℝ} {w : ℕ → ℝ} {C M : ℕ → ℕ → ℝ}
    (hs : ∀ i<n, Sd V (v i) (h i)) (hχ : ∀ i<n, Rapid (χ i))
    (lo : ∀ f, Trial f → δ*ip f f-∑ l ∈ range n, w l*ip (χ l) f^2 ≤ form₁ V f f)
    (hp : psd n fun i j => ip (h i) (v j)-ip (h i) (h j)/δ-M i j+∑ l ∈ range n,
      (C i l*(2*((if j=l then 1 else 0)-ip (χ l) (v j))+(2*ip (χ l) (h j)-∑ k ∈ range n, C j k*ip (χ l) (χ k))/δ)
      -((if i=l then 1 else 0)-ip (χ l) (v i))*(w l*((if j=l then 1 else 0)-ip (χ l) (v j))))) {f} (hf : Trial f) :
    quad n M (fun i => ip (χ i) f) ≤ form₁ V f f := by
  set y := fun i => ip (χ i) f
  --> ⊢ quad n M y ≤ form₁ V f f
  have S := Sd.comb (c:=y) hV hs
  --> S : Sd V (comb n y v) (comb n y h)
  have rv := fun i hi => (hs i hi).t.rapid
  --> rv : ∀ i < n, Rapid (v i)
  have rh := fun i hi => (hs i hi).r
  --> rh : ∀ i < n, Rapid (h i)
  let c := fun l => ∑ i ∈ range n, y i*C i l
  have rX := comb_r (c:=c) hχ
  --> rX : Rapid (comb n c χ)
  have q {a b : ℕ → Space → ℝ} (ha : ∀ i<n, Rapid (a i)) (hb : ∀ i<n, Rapid (b i)) : quad n (fun i j => ip (a i) (b j)) y = ip (comb n y a) (comb n y b) := by
    rw [ip_bil.ex ha hb]; simp only [mul_sum]; /-> ⊢ quad n (fun i j => ip (a i) (b j)) y = ∑ x ∈ range n, ∑ i ∈ range n, y x * (y i * ip (a x) (b i)) -/ exact sc fun _ _ => sc fun _ _ => by ring
  let d := fun x => f x-comb n y v x
  have td : Trial d := hf.sub S.t
  have z (l) (hl : l<n) : ∑ j ∈ range n, y j*((if j=l then 1 else 0)-ip (χ l) (v j)) = ip (χ l) d := by
    rw [ip_sub (hχ l hl) hf.rapid S.t.rapid, ip_bil.r _ _ _ _ rv (hχ l hl)]; /-> ⊢ … = ip (χ l) f - ∑ i ∈ range n, y i * ip (χ l) (v i) -/ simp [mul_sub, hl, y]
  have o (a b : ℕ → ℝ) : quad n (fun i j => a i*b j) y = (∑ i ∈ range n, y i*a i)*∑ i ∈ range n, y i*b i := by
    rw [sum_mul_sum]; /-> ⊢ quad n (fun i j => a i * b j) y = ∑ i ∈ range n, ∑ j ∈ range n, y i * a i * (y j * b j) -/ exact sc fun _ _ => sc fun _ _ => by ring
  have P : 0 ≤ quad n _ y := hp y
  --> P : 0 ≤ quad n (fun i j => ip (h i) (v j) - ip (h i) (h j) / δ - M i j + ∑ l ∈ range n, (C i l * (2 * ((if j = l then 1 else 0) - ip (χ l) (v j)) + (2 * ip (χ l) (h j) - ∑ k ∈ range n, C j k * ip (χ l) (χ k)) / δ) - ((if i = l then 1 else 0) - ip (χ l) (v i)) * (w l * ((if j = l then 1 else 0) - ip (χ l) (v j))))) y
  simp only [div_eq_inv_mul] at P
  --> P : 0 ≤ quad n (fun i j => ip (h i) (v j) - δ⁻¹ * ip (h i) (h j) - M i j + ∑ x ∈ range n, (C i x * (2 * ((if j = x then 1 else 0) - ip (χ x) (v j)) + δ⁻¹ * (2 * ip (χ x) (h j) - ∑ k ∈ range n, C j k * ip (χ x) (χ k))) - ((if i = x then 1 else 0) - ip (χ x) (v i)) * (w x * ((if j = x then 1 else 0) - ip (χ x) (v j))))) y
  rw [quad_add, quad_sub, quad_sub, quad_mul, q rh rv, q rh rh, quad_sum,
    sc (g:=fun l => 2*(c l*ip (χ l) d)+2*δ⁻¹*(c l*ip (χ l) (comb n y h))-δ⁻¹*(c l*ip (χ l) (comb n c χ))-w l*ip (χ l) d^2) fun l hl => by
      --> P : 0 ≤ ip (comb n y h) (comb n y v) - δ⁻¹ * ip (comb n y h) (comb n y h) - quad n M y + ∑ a ∈ range n, quad n (fun i j => C i a * (2 * ((if j = a then 1 else 0) - ip (χ a) (v j)) + δ⁻¹ * (2 * ip (χ a) (h j) - ∑ k ∈ range n, C j k * ip (χ a) (χ k))) - ((if i = a then 1 else 0) - ip (χ a) (v i)) * (w a * ((if j = a then 1 else 0) - ip (χ a) (v j)))) y
      --> l : ℕ;  hl : l < n
      --> ⊢ quad n (fun i j => C i l * (2 * ((if j = l then 1 else 0) - ip (χ l) (v j)) + δ⁻¹ * (2 * ip (χ l) (h j) - ∑ k ∈ range n, C j k * ip (χ l) (χ k))) - ((if i = l then 1 else 0) - ip (χ l) (v i)) * (w l * ((if j = l then 1 else 0) - ip (χ l) (v j)))) y = 2 * (c l * ip (χ l) d) + 2 * δ⁻¹ * (c l * ip (χ l) (comb n y h)) - δ⁻¹ * (c l * ip (χ l) (comb n c χ)) - w l * ip (χ l) d ^ 2
      have e : ip (χ l) (comb n c χ) = ∑ j ∈ range n, y j*∑ k ∈ range n, C j k*ip (χ l) (χ k) := by
        rw [ip_bil.r _ _ _ _ hχ (hχ l hl)]; simp only [c, sum_mul, mul_sum, mul_assoc]; /-> ⊢ ∑ x ∈ range n, ∑ x_1 ∈ range n, y x_1 * (C x_1 x * ip (χ l) (χ x)) = ∑ x ∈ range n, ∑ i ∈ range n, y x * (C x i * ip (χ l) (χ i)) -/ exact sum_comm
      rw [quad_sub, o, o, e, ← z l hl, ip_bil.r _ _ _ _ rh (hχ l hl)]
      simp only [c, mul_add, mul_sub, mul_left_comm (y _), sum_add_distrib, sum_sub_distrib, ← mul_sum]; ring] at P
  --> P : 0 ≤ ip (comb n y h) (comb n y v) - δ⁻¹ * ip (comb n y h) (comb n y h) - quad n M y + ∑ i ∈ range n, (2 * (c i * ip (χ i) d) + 2 * δ⁻¹ * (c i * ip (χ i) (comb n y h)) - δ⁻¹ * (c i * ip (χ i) (comb n c χ)) - w i * ip (χ i) d ^ 2)
  simp only [sum_add_distrib, sum_sub_distrib, ← mul_sum, ← ip_bil.l _ _ _ _ hχ td.rapid, ← ip_bil.l _ _ _ _ hχ S.r, ← ip_bil.l _ _ _ _ hχ rX] at P
  --> P : 0 ≤ … + (2 * ip (comb n c χ) d + 2 * δ⁻¹ * ip (comb n c χ) (comb n y h) - δ⁻¹ * ip (comb n c χ) (comb n c χ) - ∑ x ∈ range n, w x * ip (χ x) d ^ 2)
  have L := lo d td
  --> L : δ * ip d d - ∑ l ∈ range n, w l * ip (χ l) d ^ 2 ≤ form₁ V d d
  have F := isL2Form_form₁ hV
  --> F : IsL2Form Trial (form₁ V)
  have ef : f = (1:ℝ) • comb n y v+d := by ext; /-> x✝ : Space  ⊢ f x✝ = (1 • comb n y v + d) x✝ -/ simp [d]
  have e : form₁ V f f = ip (comb n y h) (comb n y v)+2*ip (comb n y h) d+form₁ V d d := by
    have a (g) (hg : Trial g) := F.linear g hg 1 _ _ S.t td
    --> a : ∀ (g : Space → ℝ), Trial g → form₁ V g (1 • comb n y v + d) = 1 * form₁ V g (comb n y v) + form₁ V g d
    simp only [← ef] at a
    --> a : ∀ (g : Space → ℝ), Trial g → form₁ V g f = 1 * form₁ V g (comb n y v) + form₁ V g d
    rw [a f hf, F.symm f _ hf S.t, F.symm f _ hf td, a _ S.t, a _ td, F.symm d _ td S.t, S.e _ S.t, S.e _ td]; /-> ⊢ 1 * (1 * ip (comb n y h) (comb n y v) + ip (comb n y h) d) + (1 * ip (comb n y h) d + form₁ V d d) = … -/ ring
  have rH := S.r
  --> rH : Rapid (comb n y h)
  generalize comb n y h = H at *; generalize comb n c χ = X at *; clear_value d
  --> H : Space → ℝ;  S : Sd V (comb n y v) H
  --> e : form₁ V f f = ip H (comb n y v) + 2 * ip H d + form₁ V d d;  rH : Rapid H;  X : Space → ℝ
  --> rX : Rapid X
  --> P : 0 ≤ ip H (comb n y v) - δ⁻¹ * ip H H - quad n M y + (2 * ip X d + 2 * δ⁻¹ * ip X H - δ⁻¹ * ip X X - ∑ x ∈ range n, w x * ip (χ x) d ^ 2)
  have N : 0 ≤ ∫ x, δ*(d x*d x)+2*(H x*d x)-2*(X x*d x)+δ⁻¹*(H x*H x)-2*δ⁻¹*(X x*H x)+δ⁻¹*(X x*X x) :=
    integral_nonneg fun x => (show 0 ≤ (δ*d x+H x-X x)^2/δ by positivity).trans_eq (by field_simp; /-> x : Space  ⊢ (δ * d x + H x - X x) ^ 2 = δ * d x * (δ * d x + H x * 2 - X x * 2) + H x ^ 2 - H x * X x * 2 + X x ^ 2 -/ ring)
  simp (disch := fun_prop) only [integral_add, integral_sub, integral_const_mul] at N
  --> N : 0 ≤ (((((δ * ∫ (a : Space), d a * d a) + 2 * ∫ (a : Space), H a * d a) - 2 * ∫ (a : Space), X a * d a) + δ⁻¹ * ∫ (a : Space), H a * H a) - 2 * δ⁻¹ * ∫ (a : Space), X a * H a) + δ⁻¹ * ∫ (a : Space), X a * X a
  simp only [ip] at P L e; linarith
end W
end
end

-- Module Up
section
noncomputable section
namespace W
open QM Numerics Finset
lemma ainv_eq {v : ℝ} (x) : ainv v x = qm_avg_inv v (x^2) := by
  unfold ainv; split_ifs with h; /-> h : x ^ 2 < 13e-11  ⊢ qm_avg_inv v (x ^ 2) = qm_avg_inv v (x ^ 2) -/ rfl
  --> h : ¬x ^ 2 < 13e-11  ⊢ erf (x / √v) / x = qm_avg_inv v (x ^ 2)
  rcases le_total v 0 with hv|hv
  --> hv : v ≤ 0
  · simp [qm_avg_inv, Real.sqrt_mul Real.pi_pos.le, Real.sqrt_eq_zero_of_nonpos hv, Numerics.erf]
  --> hv : 0 ≤ v
  rw [div_eq_inv_mul x, ← softCoulomb_eq_erf _ (by rintro rfl; norm_num at h), softCoulomb_eq_boys, qm_avg_inv, Real.sqrt_mul Real.pi_pos.le, inv_pow, Real.sq_sqrt hv, inv_mul_eq_div]; /-> ⊢ 2 * (√v)⁻¹ / √Real.pi * boys 0 (x ^ 2 / v) = 2 / (√Real.pi * √v) * boys 0 (x ^ 2 / v) -/ ring
variable {N : ℕ} (up : ℕ) (nuc : List (ℝ×Space)) (E : ℝ)
def BB (f g : Config N → ℝ) : ℝ := form (molecule N up nuc) f g-E*∫ x, f x*g x
lemma BB_comm (f g : Config N → ℝ) : BB up nuc E f g = BB up nuc E g f := by simp only [BB, form_comm (φ:=f), mul_comm]
lemma BB_sum {n} {c : ℕ → ℝ} {u : ℕ → Config N → ℝ} {g} (hu : ∀ i<n, Trial (u i)) (hg : Trial g) : BB up nuc E (fun x => ∑ i ∈ range n, c i*u i x) g = ∑ i ∈ range n, c i*BB up nuc E (u i) g := by
  rw [BB, form_sum (regular_molecule _ _ _).weight _ _ (fun i hi => hu i (mem_range.1 hi)) hg, int_lin (c:=c) (fun i hi => ((hu i hi).rapid.mul_slow hg.slow).integrable) (by simp [sum_mul, mul_assoc]), mul_sum, ← sum_sub_distrib]
  --> ⊢ ∑ x ∈ range n, (c x * form (molecule N up nuc) (u x) g - E * (c x * ∫ (x_1 : Config N), u x x_1 * g x_1)) = …
  exact sc fun _ _ => by rw [BB]; /-> x✝ : x✝¹ < n  ⊢ c x✝¹ * form (molecule N up nuc) (u x✝¹) g - E * (c x✝¹ * ∫ (x : Config N), u x✝¹ x * g x) = c x✝¹ * (form (molecule N up nuc) (u x✝¹) g - E * ∫ (x : Config N), u x✝¹ x * g x) -/ ring
lemma BB_add {f g h : Config N → ℝ} (hf : Trial f) (hg : Trial g) (hh : Trial h) : BB up nuc E (fun x => f x+g x) h = BB up nuc E f h+BB up nuc E g h := by
  simpa [s2] using BB_sum up nuc E (n:=2) (c:=fun _ => 1) (u:=fun i => if i=0 then f else g) (fun i _ => by split_ifs <;> assumption) hh
lemma BB_perm (σ : Equiv.Perm (Fin N)) (f g : Config N → ℝ) : BB up nuc E (fun x => f (x∘σ)) (fun x => g (x∘σ)) = BB up nuc E f g := by
  rw [BB, BB, Antisymmetry.form_permute σ (fun _ => rfl) (molecule_potential_comp nuc σ), integral_relabel σ fun x => f x*g x]
local instance negInv : (volume : Measure (Config N)).IsNegInvariant := Measure.pi.isNegInvariant _
lemma BB_neg (hn : ∀ x : Space, (nuc.map fun n => n.1/‖-x-n.2‖).sum = (nuc.map fun n => n.1/‖x-n.2‖).sum) (f g : Config N → ℝ) : BB up nuc E (fun x => f (-x)) (fun x => g (-x)) = BB up nuc E f g := by
  have p (f : Config N → ℝ) (v x) : pd v (fun x => f (-x)) x = -pd v f (-x) := by simpa [pd] using pd_affine (ContinuousLinearEquiv.neg ℝ) 0 f v x
  rw [BB, BB, integral_neg_eq_self fun x => f x*g x, form, form, ← integral_neg_eq_self]
  simp only [p, neg_neg, neg_mul_neg, molecule, coulomb, Pi.neg_apply, hn, neg_sub_neg]
  congr! 7; /-> x✝¹ : Config N;  x✝ : Fin N;  a✝ : x✝ ∈ univ  ⊢ ∑ x < x✝, 1 / ‖x✝¹ x - x✝¹ x✝‖ - (List.map (fun n => n.1 / ‖x✝¹ x✝ - n.2‖) nuc).sum = ∑ j < x✝, 1 / ‖x✝¹ x✝ - x✝¹ j‖ - (List.map (fun n => n.1 / ‖x✝¹ x✝ - n.2‖) nuc).sum -/ simp only [norm_sub_rev]
lemma trial_neg {f : Config N → ℝ} (h : Trial f) : Trial fun x => f (-x) := h.comp (by fun_prop)
def sy1 (τ : Equiv.Perm (Fin N)) (f : Config N → ℝ) (x : Config N) := antisym up f x+antisym up f (x∘τ)
def sy (τ : Equiv.Perm (Fin N)) (f : Config N → ℝ) (x : Config N) := sy1 up τ f x+sy1 up τ f (-x)
set_option maxHeartbeats 300000 in
lemma upper_gen (τ : Equiv.Perm (Fin N)) (t1 : ∀ i, τ (τ i)=i) (t2 : ∀ i j : Fin N, (i.val<up ↔ j.val<up) → ((τ i).val<up ↔ (τ j).val<up))
    (hn : ∀ x : Space, (nuc.map fun n => n.1/‖-x-n.2‖).sum = (nuc.map fun n => n.1/‖x-n.2‖).sum) (hq : 0<qm_perms N up) {n} {g : ℕ → Config N → ℝ} (hg : ∀ i<n, Trial (g i)) (c : ℕ → ℝ)
    (H : ∑ i ∈ range n, ∑ j ∈ range (i+1), (if j=i then 1 else 2)*c i*c j*∑ b ∈ range 2, ∑ a ∈ range 2, ∑ p ∈ range (qm_perms N up), qm_perm_sign N up p*BB up nuc E (g i) (fun x => g j ((sg b • x)∘(τ^a*(spinPerm N up p).symm : Equiv.Perm _))) < 0) :
    (molecule N up nuc).groundEnergy < E := by
  have tp {f : Config N → ℝ} (h : Trial f) (σ : Equiv.Perm (Fin N)) : Trial fun x : Config N => f (x∘σ) := h.comp (Proper.perm _)
  have T0 (i) (hi : i<n) := trial_antisym up (hg i hi)
  --> T0 : ∀ i < n, Trial (antisym up (g i))
  have T1 (i) (hi : i<n) : Trial (sy1 up τ (g i)) := (T0 i hi).add (tp (T0 i hi) τ)
  have T (i) (hi : i<n) : Trial (sy up τ (g i)) := (T1 i hi).add (trial_neg (T1 i hi))
  have P1 (f) : Pauli up (sy1 up τ f) := fun i j ne s x => by
    --> f : Config N → ℝ;  i j : Fin N;  ne : i ≠ j;  s : ↑i < up ↔ ↑j < up;  x : Fin N → Space
    --> ⊢ sy1 up τ f (x ∘ ⇑(Equiv.swap i j)) = -sy1 up τ f x
    have : (x∘Equiv.swap i j)∘τ = (x∘τ)∘Equiv.swap (τ i) (τ j) := by
      ext1 k; /-> k : Fin N  ⊢ ((x ∘ ⇑(Equiv.swap i j)) ∘ ⇑τ) k = ((x ∘ ⇑τ) ∘ ⇑(Equiv.swap (τ i) (τ j))) k -/ simp only [Function.comp, τ.injective.map_swap, t1]
    rw [sy1, sy1, this, pauli_antisym up f i j ne s, pauli_antisym up f _ _ (τ.injective.ne ne) (t2 i j s)]; /-> ⊢ -antisym up f x + -antisym up f (x ∘ ⇑τ) = -(antisym up f x + antisym up f (x ∘ ⇑τ)) -/ ring
  have P (f) : Pauli up (sy up τ f) := fun i j ne s x => by rw [sy, sy, neg_add, ← P1 f i j ne s, ← P1 f i j ne s]; /-> f : Config N → ℝ;  i j : Fin N;  ne : i ≠ j;  s : ↑i < up ↔ ↑j < up;  x : Fin N → Space  ⊢ sy1 up τ f (x ∘ ⇑(Equiv.swap i j)) + sy1 up τ f (-x ∘ ⇑(Equiv.swap i j)) = sy1 up τ f (x ∘ ⇑(Equiv.swap i j)) + sy1 up τ f ((-x) ∘ ⇑(Equiv.swap i j)) -/ rfl
  have K (i) (hi : i<n) (j) (hj : j<n) : BB up nuc E (sy up τ (g i)) (sy up τ (g j)) = 4*qm_perms N up*BB up nuc E (g i) (sy up τ (g j)) := by
    have a := BB_neg up nuc E hn (sy1 up τ (g i)) (sy up τ (g j))
    --> a : (BB up nuc E (fun x => sy1 up τ (g i) (-x)) fun x => sy up τ (g j) (-x)) = BB up nuc E (sy1 up τ (g i)) (sy up τ (g j))
    have b := BB_perm up nuc E τ (antisym up (g i)) (sy up τ (g j))
    --> b : (BB up nuc E (fun x => antisym up (g i) (x ∘ ⇑τ)) fun x => sy up τ (g j) (x ∘ ⇑τ)) = BB up nuc E (antisym up (g i)) (sy up τ (g j))
    rw [show (fun x => sy up τ (g j) (-x)) = sy up τ (g j) by ext; simp [sy, add_comm]] at a
    --> a : BB up nuc E (fun x => sy1 up τ (g i) (-x)) (sy up τ (g j)) = BB up nuc E (sy1 up τ (g i)) (sy up τ (g j))
    rw [show (fun x => sy up τ (g j) (x∘τ)) = sy up τ (g j) by ext; simp [sy, sy1, add_comm, Function.comp_def, Pi.neg_def, t1]] at b
    --> b : BB up nuc E … (sy up τ (g j)) = …
    have d : BB up nuc E (antisym up (g i)) (sy up τ (g j)) = qm_perms N up*BB up nuc E (g i) (sy up τ (g j)) := by
      refine (BB_sum up nuc E (fun p _ => tp (hg i hi) _) (T j hj)).trans ?_
      --> ⊢ ∑ i_1 ∈ range (qm_perms N up), qm_perm_sign N up i_1 * BB up nuc E (fun x => g i (x ∘ ⇑(Equiv.symm (spinPerm N up i_1)))) (sy up τ (g j)) = …
      rw [sc (g:=fun _ => BB up nuc E (g i) (sy up τ (g j)))]; /-> ⊢ ∑ i_1 ∈ range (qm_perms N up), BB up nuc E (g i) (sy up τ (g j)) = … -/ simp
      --> ⊢ ∀ i_1 < qm_perms N up, … = BB up nuc E (g i) (sy up τ (g j))
      intro p _; rw [← BB_perm _ _ _ (spinPerm N up p)]
      --> p : ℕ;  a✝ : p < qm_perms N up
      --> ⊢ (qm_perm_sign N up p * BB up nuc E (fun x => g i ((x ∘ ⇑(spinPerm N up p)) ∘ ⇑(Equiv.symm (spinPerm N up p)))) fun x => sy up τ (g j) (x ∘ ⇑(spinPerm N up p))) = BB up nuc E (g i) (sy up τ (g j))
      simp only [pauli_spinPerm (P _), Function.comp_assoc, Equiv.self_comp_symm, Function.comp_id]
      --> ⊢ (qm_perm_sign N up p * BB up nuc E (fun x => g i x) fun x => qm_perm_sign N up p * sy up τ (g j) x) = BB up nuc E (g i) (sy up τ (g j))
      have := BB_sum up nuc E (n:=1) (c:=fun _ => qm_perm_sign N up p) (fun _ _ => T j hj) (hg i hi)
      --> this : BB up nuc E (fun x => ∑ i ∈ range 1, qm_perm_sign N up p * sy up τ (g j) x) (g i) = ∑ i_1 ∈ range 1, qm_perm_sign N up p * BB up nuc E (sy up τ (g j)) (g i)
      simp only [sum_range_one] at this; /-> this : BB up nuc E (fun x => …) (g i) = … -/ rw [BB_comm, this, Antisymmetry.sign_mul_sign, BB_comm]
    have e : BB up nuc E (sy1 up τ (g i)) _ = _ := BB_add up nuc E (T0 i hi) (tp (T0 i hi) τ) (T j hj)
    --> e : BB up nuc E (sy1 up τ (g i)) (sy up τ (g j)) = BB up nuc E (antisym up (g i)) (sy up τ (g j)) + BB up nuc E (fun x => antisym up (g i) (x ∘ ⇑τ)) (sy up τ (g j))
    refine (BB_add up nuc E (T1 i hi) (trial_neg (T1 i hi)) (T j hj)).trans ?_; /-> ⊢ BB up nuc E (sy1 up τ (g i)) (sy up τ (g j)) + BB up nuc E (fun x => sy1 up τ (g i) (-x)) (sy up τ (g j)) = … -/ linarith
  have X (i) (hi : i<n) (j) (hj : j<n) : ∑ b ∈ range 2, ∑ a ∈ range 2, ∑ p ∈ range (qm_perms N up), qm_perm_sign N up p*BB up nuc E (g i) (fun x => g j ((sg b • x)∘(τ^a*(spinPerm N up p).symm : Equiv.Perm _))) = BB up nuc E (g i) (sy up τ (g j)) := by
    have t (b) (σ : Equiv.Perm (Fin N)) : Trial fun x : Config N => g j ((sg b • x)∘σ) := by
      unfold sg; split_ifs; simpa using tp (hg j hj) σ; /-> h✝ : ¬b % 2 = 0  ⊢ Trial fun x => g j ((-1 • x) ∘ ⇑σ) -/ simpa using trial_neg (tp (hg j hj) σ)
    simp only [BB_comm _ _ _ (g i), ← BB_sum up nuc E (fun p _ => t _ _) (hg i hi), s2]
    have u (b) (σ : ℕ → Equiv.Perm (Fin N)) := Trial.sum (range (qm_perms N up)) fun p _ => (t b (σ p)).tempered_mul (Tempered.const (qm_perm_sign N up p))
    --> u : ∀ (b : ℕ) (σ : ℕ → Equiv.Perm (Fin N)), Trial fun x => ∑ i ∈ range (qm_perms N up), qm_perm_sign N up i * g j ((sg b • x) ∘ ⇑(σ i))
    --> ⊢ (long)
    rw [← BB_add _ _ _ (u _ _) (u _ _) (hg i hi), ← BB_add _ _ _ (u _ _) (u _ _) (hg i hi), ← BB_add _ _ _ ((u _ _).add (u _ _)) ((u _ _).add (u _ _)) (hg i hi)]
    congr 1; ext x; /-> x : Config N  ⊢ (long) -/ simp [sy, sy1, antisym, sg, Function.comp_assoc]
  --> X : ∀ i < n, ∀ j < n, (∑ b ∈ range 2, ∑ a ∈ range 2, ∑ p ∈ range (qm_perms N up), qm_perm_sign N up p * BB up nuc E (g i) fun x => g j ((sg b • x) ∘ ⇑(τ ^ a * Equiv.symm (spinPerm N up p)))) = BB up nuc E (g i) (sy up τ (g j))
  have TT : Trial fun x => ∑ i ∈ range n, c i*sy up τ (g i) x := Trial.sum _ fun i hi => (T i (mem_range.1 hi)).tempered_mul (Tempered.const _)
  refine (regular_molecule _ _ _).groundEnergy_lt ((smoothable_pauli up).admits TT fun i j ne s x => by simp [P _ i j ne s]) ?_
  --> ⊢ ((molecule N up nuc).energy fun x => ∑ i ∈ range n, c i * sy up τ (g i) x) < E * ∫ (x : Config N), (∑ i ∈ range n, c i * sy up τ (g i) x) ^ 2
  rw [← sub_neg, ← form_self]; simp only [sq]; change BB up nuc E _ _ < 0
  --> ⊢ (BB up nuc E (fun x => …) fun x => ∑ i ∈ range n, c i * sy up τ (g i) x) < 0
  rw [BB_sum _ _ _ T TT, sc fun i hi => by rw [BB_comm, BB_sum _ _ _ T (T i hi)]]
  --> ⊢ ∑ i ∈ range n, c i * ∑ i_1 ∈ range n, c i_1 * BB up nuc E (sy up τ (g i_1)) (sy up τ (g i)) < 0
  have tri (A : ℕ → ℕ → ℝ) (h : ∀ i j, A i j = A j i) (n) : ∑ i ∈ range n, c i*∑ j ∈ range n, c j*A j i = ∑ i ∈ range n, ∑ j ∈ range (i+1), (if j=i then 1 else 2)*c i*c j*A i j := by
    induction n with
    --> hg : ∀ i < n, Trial (g i);  H : (∑ i ∈ range n, …) < 0;  T0 : ∀ i < n, Trial (antisym up (g i))
    --> T1 : ∀ i < n, Trial (sy1 up τ (g i));  T : ∀ i < n, Trial (sy up τ (g i));  K : ∀ i < n, ∀ j < n, …
    --> X : ∀ i < n, ∀ j < n, …;  TT : Trial fun x => ∑ i ∈ range n, c i * sy up τ (g i) x
    --> ⊢ ∑ i ∈ range 0, c i * ∑ j ∈ range 0, c j * A j i = ∑ i ∈ range 0, …
    | zero => simp
    | succ n ih =>
      --> ih : ∑ i ∈ range n, c i * ∑ j ∈ range n, c j * A j i = ∑ i ∈ range n, ∑ j ∈ range (i + 1), (if j = i then 1 else 2) * c i * c j * A i j
      --> ⊢ ∑ i ∈ range (n + 1), c i * ∑ j ∈ range (n + 1), c j * A j i = ∑ i ∈ range (n + 1), …
      rw [sum_range_succ, sum_range_succ (fun i => ∑ j ∈ range (i+1), _), ← ih]
      --> ⊢ ∑ x ∈ range n, c x * ∑ j ∈ range (n + 1), c j * A j x + c n * ∑ j ∈ range (n + 1), c j * A j n = ∑ i ∈ range n, c i * ∑ j ∈ range n, c j * A j i + ∑ j ∈ range (n + 1), (if j = n then 1 else 2) * c n * c j * A n j
      simp only [sum_range_succ, mul_add, sum_add_distrib, if_true, h _ n, mul_sum]
      --> ⊢ ∑ x ∈ range n, ∑ i ∈ range n, c x * (c i * A i x) + ∑ x ∈ range n, c x * (c n * A n x) + (∑ i ∈ range n, c n * (c i * A n i) + c n * (c n * A n n)) = ∑ x ∈ range n, ∑ i ∈ range n, c x * (c i * A i x) + (∑ j ∈ range n, … + 1 * c n * c n * A n n)
      rw [sc (f:=fun j => (if j=n then 1 else 2)*c n*c j*A n j) (g:=fun j => c j*(c n*A n j)+c n*(c j*A n j)) fun j hj => by rw [if_neg hj.ne]; ring, sum_add_distrib]; /-> ⊢ … = … + (∑ x ∈ range n, c x * (c n * A n x) + ∑ x ∈ range n, c n * (c x * A n x) + 1 * c n * c n * A n n) -/ ring
  rw [tri (fun i j => BB up nuc E (sy up τ (g i)) (sy up τ (g j))) fun _ _ => BB_comm ..]
  --> ⊢ ∑ i ∈ range n, ∑ j ∈ range (i + 1), (if j = i then 1 else 2) * c i * c j * BB up nuc E (sy up τ (g i)) (sy up τ (g j)) < 0
  refine lt_of_eq_of_lt ?_ (mul_neg_of_pos_of_neg (show (0:ℝ)<4*qm_perms N up by positivity) H)
  --> ⊢ … = 4 * ↑(qm_perms N up) * ∑ i ∈ range n, ∑ j ∈ range (i + 1), (if j = i then 1 else 2) * c i * c j * ∑ b ∈ range 2, ∑ a ∈ range 2, ∑ p ∈ range (qm_perms N up), qm_perm_sign N up p * BB up nuc E (g i) fun x => g j ((sg b • x) ∘ ⇑(τ ^ a * Equiv.symm (spinPerm N up p)))
  rw [mul_sum]; refine sc fun i hi => ?_; rw [mul_sum]; refine sc fun j hj => ?_
  --> i : ℕ;  hi : i < n;  j : ℕ;  hj : j < i + 1  ⊢ … = 4 * ↑(qm_perms N up) * (… * …)
  rw [K i hi j (by omega), X i hi j (by omega)]; /-> ⊢ … * (4 * ↑(qm_perms N up) * BB up nuc E (g i) (sy up τ (g j))) = 4 * ↑(qm_perms N up) * (… * BB up nuc E (g i) (sy up τ (g j))) -/ ring
def zp (s : ℕ → ℝ) (i k : ℕ) : ℝ := if k=2 then s i else 0
lemma pts (s) (i : Fin N) : ECG.points N (zp s) i = axis (s i) := by ext k; /-> k : Fin 3  ⊢ (ECG.points N (zp s) i).ofLp k = (axis (s ↑i)).ofLp k -/ fin_cases k <;> simp [ECG.points, zp, axis]
lemma axd (a b) : ‖axis a-axis b‖^2 = (a-b)^2 := by rw [nax, ncz]; simp [axis]
lemma BB_gauss {A B : ℕ → ℕ → ℝ} (hA : (square N A).PosDef) (hB : (square N B).PosDef) (s t : ℕ → ℝ) (C K : ℕ → ℕ → ℝ) (m u : ℕ → ℝ) (hC : C = fun i j => A i j+B i j) (hK : K = eliminate C N)
    (hm : m = fun i => ∑ j ∈ range N, K i j*∑ l ∈ range N, (A j l*s l+B j l*t l)) (hu : u = fun i => ∑ j ∈ range N, A i j*(m j-s j)) :
    BB up nuc E (ECG.gauss (square N A) (ECG.points N (zp s))) (ECG.gauss (square N B) (ECG.points N (zp t))) =
    Real.exp (∑ i ∈ range N, (s i-t i)*u i)*√(Real.pi^N/∏ k ∈ range N, eliminate C k k k)^3*(∑ i ∈ range N, (3*∑ j ∈ range N, A i j*∑ l ∈ range N, K j l*B i l-2*u i^2+
      (∑ j ∈ range i, ainv (K i i-K i j-K j i+K j j) (m i-m j)-(nuc.map fun n => n.1*qm_avg_inv (K i i) (‖axis (m i)-n.2‖^2)).sum))+nuclearRepulsion nuc-E) := by
  obtain ⟨a,b,c,d⟩ := ECG.of_tables hA hB (zp s) (zp t) C K (zp m) hC hK (by ext i k; unfold zp; /-> i k : ℕ  ⊢ (if k = 2 then m i else 0) = ∑ j ∈ range N, K i j * ∑ l ∈ range N, ((A j l * if k = 2 then s l else 0) + B j l * if k = 2 then t l else 0) -/ split_ifs <;> simp [hm])
  --> a : (square N A + square N B)⁻¹ = square N K
  --> b : ECG.centre (square N A) (square N B) (ECG.points N (zp s)) (ECG.points N (zp t)) = ECG.points N (zp m)
  --> c : ECG.overlap (square N A) (square N B) (ECG.points N (zp s)) (ECG.points N (zp t)) = Real.exp (∑ i ∈ range N, ∑ k ∈ range 3, (zp s i k - zp t i k) * ∑ j ∈ range N, A i j * (zp m j k - zp s j k)) * √(Real.pi ^ N / ∏ k ∈ range N, eliminate C k k k) ^ 3
  --> d : ∀ (i : Fin N), ECG.kineticRatio (square N A) (square N B) (ECG.points N (zp s)) (ECG.points N (zp t)) i = 3 * ∑ j ∈ range N, A (↑i) j * ∑ l ∈ range N, K j l * B (↑i) l - 2 * ∑ k ∈ range 3, (∑ j ∈ range N, A (↑i) j * (zp m j k - zp s j k)) ^ 2
  have io (i : Fin N) (f : ℕ → ℝ) : ∑ j ∈ range i, f j = ∑ j ∈ Iio i, f j := by rw [← Nat.Iio_eq_range, ← Fin.map_valEmbedding_Iio, sum_map]; /-> ⊢ ∑ x < i, f (Fin.valEmbedding x) = ∑ j < i, f ↑j -/ rfl
  rw [BB, ECG.form_gauss (regular_molecule _ _ _).weight hA hB, ECG.integral_gauss_mul hA hB, ECG.avg_molecule (hA.add hB).inv, a, b, c, mul_comm E, ← mul_sub]
  congr 1
  --> ⊢ Real.exp (∑ i ∈ range N, ∑ k ∈ range 3, (zp s i k - zp t i k) * ∑ j ∈ range N, A i j * (zp m j k - zp s j k)) * … = Real.exp (∑ i ∈ range N, (s i - t i) * u i) * √(Real.pi ^ N / ∏ k ∈ range N, eliminate C k k k) ^ 3
  · simp [sum_range_succ _ 2, s2, zp, hu]
  --> ⊢ ∑ i, ECG.kineticRatio (square N A) (square N B) (ECG.points N (zp s)) (ECG.points N (zp t)) i / (molecule N up nuc).mass i + (∑ i, (∑ j < i, qm_avg_inv (square N K i i - square N K i j - square N K j i + square N K j j) (‖ECG.points N (zp m) i - ECG.points N (zp m) j‖ ^ 2) - (List.map (fun n => n.1 * qm_avg_inv (square N K i i) (‖ECG.points N (zp m) i - n.2‖ ^ 2)) nuc).sum) + nuclearRepulsion nuc) - E = … - E
  · rw [sum_range, ← add_assoc, ← sum_add_distrib]; congr 3; ext i
    --> i : Fin N
    --> ⊢ … + … = 3 * ∑ j ∈ range N, A (↑i) j * ∑ l ∈ range N, K j l * B (↑i) l - 2 * u ↑i ^ 2 + (∑ j ∈ range ↑i, ainv (K ↑i ↑i - K (↑i) j - K j ↑i + K j j) (m ↑i - m j) - (List.map (fun n => n.1 * qm_avg_inv (K ↑i ↑i) (‖axis (m ↑i) - n.2‖ ^ 2)) nuc).sum)
    rw [d, io]; simp only [pts, axd, ainv_eq]; simp [sum_range_succ _ 2, s2, zp, hu, molecule, square]
lemma gauss_sg (A : Matrix (Fin N) (Fin N) ℝ) (s b x) : ECG.gauss A (ECG.points N (zp s)) (sg b • x) = ECG.gauss A (ECG.points N (zp fun i => sg b*s i)) x := by
  unfold sg; split_ifs; /-> h✝ : b % 2 = 0  ⊢ ECG.gauss A (ECG.points N (zp s)) (1 • x) = ECG.gauss A (ECG.points N (zp fun i => 1 * s i)) x -/ simp
  --> h✝ : ¬b % 2 = 0
  --> ⊢ ECG.gauss A (ECG.points N (zp s)) (-1 • x) = ECG.gauss A (ECG.points N (zp fun i => -1 * s i)) x
  have this (c) : axis (-c) = -axis c := by ext k; /-> k : Fin 3  ⊢ (axis (-c)).ofLp k = (-axis c).ofLp k -/ fin_cases k <;> simp [axis]
  simp only [ECG.gauss, pts, neg_one_smul, neg_one_mul, this, Pi.neg_apply, sub_neg_eq_add, ← neg_add', inner_neg_neg]
end W
end
end

-- Module Up_H
def Up_H.Facts : Prop :=
  (∀ «a» : ℕ, «a» < (Numerics.«en_H») → ((∀ «i» : ℕ, «i» < (1 : ℕ) → (∀ «j» : ℕ, «j» < (1 : ℕ) → ((Numerics.«eA_H» «a» «i» «j») = (Numerics.«eA_H» «a» «j» «i»)))) ∧ (Numerics.psd (1 : ℕ) fun «i» «j» : ℕ => ((Numerics.«eA_H» «a» «i» «j») - (if («i» = «j») then (0.0001 : ℝ) else (0 : ℝ)))))) ∧
  (((∑ «i» ∈ Finset.range (Numerics.«en_H»), (∑ «j» ∈ Finset.range («i» + (1 : ℕ)), ((((if («j» = «i») then ((1 : ℝ)) else ((2 : ℝ))) * (Numerics.«ec_H» «i»)) * (Numerics.«ec_H» «j»)) * (∑ «x» ∈ Finset.range (2 : ℕ), (∑ «y» ∈ Finset.range (2 : ℕ), (∑ «p» ∈ Finset.range (Numerics.«qm_perms» (1 : ℕ) (1 : ℕ)), ((Numerics.«qm_perm_sign» (1 : ℕ) (1 : ℕ) «p») * (Numerics.«el_H» «i» «j» «x» «y» «p»))))))))) < (0 : ℝ)) ∧
  True
section
noncomputable section
namespace W
open QM Numerics Finset
lemma rep_H : nuclearRepulsion hydrogen = 0 := by
  have a (x y : ℝ) : ‖(!₂[0,0,x] : Space)-!₂[0,0,y]‖ = |x-y| := by rw [← Real.sqrt_sq_eq_abs, ← axd, Real.sqrt_sq (norm_nonneg _)]; rfl
  simp only [nuclearRepulsion, hydrogen, List.map, a]; norm_num
lemma upper_H (h : Up_H.Facts) : (molecule 1 1 hydrogen).groundEnergy < Eup_H := by
  have pd (a) (ha : a<en_H) : (square 1 (eA_H a)).PosDef := posDef_square (by norm_num) (h.1 a ha).1 (h.1 a ha).2
  have ax (c : ℝ) : (!₂[0,0,c] : Space) = axis c := rfl
  refine upper_gen 1 hydrogen _ (Equiv.addRight (1:Fin 1)) (by decide) (by decide) (fun x => ?_) (by decide +kernel) (fun a ha => ECG.trial_gauss (pd a ha) (ECG.points 1 (zp (es_H a)))) ec_H (lt_of_eq_of_lt ?_ h.2.1)
  --> x : Space
  --> ⊢ (List.map (fun n => n.1 / ‖-x - n.2‖) hydrogen).sum = (List.map (fun n => n.1 / ‖x - n.2‖) hydrogen).sum
  · have e (c) : ‖-x-axis c‖ = ‖x-axis (-c)‖ := by rw [← norm_neg]; congr 1; ext k; /-> k : Fin 3  ⊢ (-(-x - axis c)).ofLp k = (x - axis (-c)).ofLp k -/ fin_cases k <;> simp [axis, add_comm]
    simp only [hydrogen, List.map, ax, e, neg_neg, neg_zero, List.sum_cons] <;> ring
  refine sc fun a ha => sc fun b hb => congrArg₂ _ (by simp) (sc fun x _ => sc fun y hy => sc fun p _ => congrArg _ ?_)
  --> a : ℕ;  ha : a < en_H;  b : ℕ;  hb : b < a + 1;  x : ℕ;  x✝¹ : x < 2;  y : ℕ;  hy : y < 2;  p : ℕ
  --> x✝ : p < qm_perms 1 1
  --> ⊢ (BB 1 hydrogen Eup_H (ECG.gauss (square 1 (eA_H a)) (ECG.points 1 (zp (es_H a)))) fun x_1 => ECG.gauss (square 1 (eA_H b)) (ECG.points 1 (zp (es_H b))) ((sg x • x_1) ∘ ⇑(Equiv.addRight 1 ^ y * Equiv.symm (spinPerm 1 1 p)))) = el_H a b x y p
  have tv : ∀ y<2, ∀ i : Fin 1, (((Equiv.addRight (1:Fin 1))^y).symm i).val = (i.val+y*1)%1 := by decide +kernel
  obtain ⟨P,e⟩ := ECG.permute_tables (pd b (by omega)) (σ:=((Equiv.addRight (1:Fin 1))^y*(spinPerm 1 1 p).symm : Equiv.Perm _).symm) (q:=fun i => qm_perm 1 1 p ((i+y*1)%1)) (fun i => by rw [← tv y hy, ← spinPerm_val]; rfl) (zp (es_H b))
  --> P : (square 1 fun i j => eA_H b (qm_perm 1 1 p ((i + y * 1) % 1)) (qm_perm 1 1 p ((j + y * 1) % 1))).PosDef
  --> e : ∀ (x : Fin 1 → Space), ECG.gauss (square 1 (eA_H b)) (ECG.points 1 (zp (es_H b))) (x ∘ ⇑(Equiv.symm (Equiv.addRight 1 ^ y * Equiv.symm (spinPerm 1 1 p))).symm) = ECG.gauss (square 1 fun i j => eA_H b (qm_perm 1 1 p ((i + y * 1) % 1)) (qm_perm 1 1 p ((j + y * 1) % 1))) (ECG.points 1 fun i => zp (es_H b) (qm_perm 1 1 p ((i + y * 1) % 1))) x
  simp only [Equiv.symm_symm] at e
  --> e : ∀ (x : Fin 1 → Space), ECG.gauss (square 1 (eA_H b)) (ECG.points 1 (zp (es_H b))) (x ∘ ⇑…) = …
  unfold el_H; extract_lets q B t C0 K r m u
  --> q : ℕ → ℕ;  B : ℕ → ℕ → ℝ;  t : ℕ → ℝ;  C0 K : ℕ → ℕ → ℝ;  r m u : ℕ → ℝ
  --> ⊢ … = Real.exp (∑ i ∈ range 1, (es_H a i - t i) * u i) * √(Real.pi ^ 1 / C0 0 0) ^ 3 * (∑ i ∈ range 1, (3 * ∑ j ∈ range 1, eA_H a i j * ∑ l ∈ range 1, K j l * B i l - 2 * u i ^ 2 + (∑ j ∈ range i, ainv (K i i - K i j - K j i + K j j) (m i - m j) - ainv (K i i) (m i))) + 0 - Eup_H)
  rw [funext fun z : Config 1 => (e (sg x • z)).trans (gauss_sg _ (fun i => es_H b (q i)) x z)]
  --> ⊢ BB 1 hydrogen Eup_H … (ECG.gauss (square 1 fun i j => eA_H b (qm_perm 1 1 p ((i + y * 1) % 1)) (qm_perm 1 1 p ((j + y * 1) % 1))) (ECG.points 1 (zp fun i => sg x * es_H b (q i)))) = …
  refine (BB_gauss _ _ _ (pd a ha) (B:=B) P (es_H a) t C0 K m u rfl rfl rfl rfl).trans ?_
  have d : ∏ k ∈ range 1, eliminate C0 k k k = C0 0 0 := by simp only [prod_range_succ, prod_range_zero, one_mul]; /-> ⊢ eliminate C0 0 0 0 = C0 0 0 -/ rfl
  rw [d, rep_H]
  --> ⊢ … * (∑ i ∈ range 1, (… + (… - (List.map (fun n => n.1 * qm_avg_inv (K i i) (‖axis (m i) - n.2‖ ^ 2)) hydrogen).sum)) + 0 - Eup_H) = Real.exp (∑ i ∈ range 1, (es_H a i - t i) * u i) * √(Real.pi ^ 1 / C0 0 0) ^ 3 * (∑ i ∈ range 1, (3 * ∑ j ∈ range 1, eA_H a i j * ∑ l ∈ range 1, K j l * B i l - 2 * u i ^ 2 + (∑ j ∈ range i, ainv (K i i - K i j - K j i + K j j) (m i - m j) - ainv (K i i) (m i))) + 0 - Eup_H)
  simp only [hydrogen, List.map, List.sum_cons, List.sum_nil, ax, axd]; /-> ⊢ … * (∑ x ∈ range 1, (3 * ∑ j ∈ range 1, eA_H a x j * ∑ l ∈ range 1, K j l * B x l - 2 * u x ^ 2 + (∑ j ∈ range x, ainv (K x x - K x j - K j x + K j j) (m x - m j) - (1 * qm_avg_inv (K x x) ((m x - 0) ^ 2) + 0))) + 0 - Eup_H) = … -/ simp only [← ainv_eq, one_mul, add_zero, sub_zero, sub_neg_eq_add]
end W
end
end

-- Module Up_A
def Up_A.Facts : Prop :=
  (∀ «a» : ℕ, «a» < (Numerics.«en_A») → ((∀ «i» : ℕ, «i» < (4 : ℕ) → (∀ «j» : ℕ, «j» < (4 : ℕ) → ((Numerics.«eA_A» «a» «i» «j») = (Numerics.«eA_A» «a» «j» «i»)))) ∧ (Numerics.psd (4 : ℕ) fun «i» «j» : ℕ => ((Numerics.«eA_A» «a» «i» «j») - (if («i» = «j») then (0.0001 : ℝ) else (0 : ℝ)))))) ∧
  (((∑ «i» ∈ Finset.range (Numerics.«en_A»), (∑ «j» ∈ Finset.range («i» + (1 : ℕ)), ((((if («j» = «i») then ((1 : ℝ)) else ((2 : ℝ))) * (Numerics.«ec_A» «i»)) * (Numerics.«ec_A» «j»)) * (∑ «x» ∈ Finset.range (2 : ℕ), (∑ «y» ∈ Finset.range (2 : ℕ), (∑ «p» ∈ Finset.range (Numerics.«qm_perms» (4 : ℕ) (2 : ℕ)), ((Numerics.«qm_perm_sign» (4 : ℕ) (2 : ℕ) «p») * (Numerics.«el_A» «i» «j» «x» «y» «p»))))))))) < (0 : ℝ)) ∧
  True
section
noncomputable section
namespace W
open QM Numerics Finset
lemma rep_A : nuclearRepulsion beryllium = 0 := by
  have a (x y : ℝ) : ‖(!₂[0,0,x] : Space)-!₂[0,0,y]‖ = |x-y| := by rw [← Real.sqrt_sq_eq_abs, ← axd, Real.sqrt_sq (norm_nonneg _)]; rfl
  simp only [nuclearRepulsion, beryllium, List.map, a]; norm_num
lemma upper_A (h : Up_A.Facts) : (molecule 4 2 beryllium).groundEnergy < Eup_A := by
  have pd (a) (ha : a<en_A) : (square 4 (eA_A a)).PosDef := posDef_square (by norm_num) (h.1 a ha).1 (h.1 a ha).2
  have ax (c : ℝ) : (!₂[0,0,c] : Space) = axis c := rfl
  refine upper_gen 2 beryllium _ (Equiv.addRight (2:Fin 4)) (by decide) (by decide) (fun x => ?_) (by decide +kernel) (fun a ha => ECG.trial_gauss (pd a ha) (ECG.points 4 (zp (es_A a)))) ec_A (lt_of_eq_of_lt ?_ h.2.1)
  --> x : Space
  --> ⊢ (List.map (fun n => n.1 / ‖-x - n.2‖) beryllium).sum = (List.map (fun n => n.1 / ‖x - n.2‖) beryllium).sum
  · have e (c) : ‖-x-axis c‖ = ‖x-axis (-c)‖ := by rw [← norm_neg]; congr 1; ext k; fin_cases k <;> simp [axis, add_comm]
    simp only [beryllium, List.map, ax, e, neg_neg, neg_zero, List.sum_cons] <;> ring
  refine sc fun a ha => sc fun b hb => congrArg₂ _ (by simp) (sc fun x _ => sc fun y hy => sc fun p _ => congrArg _ ?_)
  --> a : ℕ;  ha : a < en_A;  b : ℕ;  hb : b < a + 1;  x : ℕ;  x✝¹ : x < 2;  y : ℕ;  hy : y < 2;  p : ℕ
  --> x✝ : p < qm_perms 4 2
  --> ⊢ (BB 2 beryllium Eup_A (ECG.gauss (square 4 (eA_A a)) (ECG.points 4 (zp (es_A a)))) fun x_1 => ECG.gauss (square 4 (eA_A b)) (ECG.points 4 (zp (es_A b))) ((sg x • x_1) ∘ ⇑(Equiv.addRight 2 ^ y * Equiv.symm (spinPerm 4 2 p)))) = el_A a b x y p
  have tv : ∀ y<2, ∀ i : Fin 4, (((Equiv.addRight (2:Fin 4))^y).symm i).val = (i.val+y*2)%4 := by decide +kernel
  obtain ⟨P,e⟩ := ECG.permute_tables (pd b (by omega)) (σ:=((Equiv.addRight (2:Fin 4))^y*(spinPerm 4 2 p).symm : Equiv.Perm _).symm) (q:=fun i => qm_perm 4 2 p ((i+y*2)%4)) (fun i => by rw [← tv y hy, ← spinPerm_val]; rfl) (zp (es_A b))
  --> P : (square 4 fun i j => eA_A b (qm_perm 4 2 p ((i + y * 2) % 4)) (qm_perm 4 2 p ((j + y * 2) % 4))).PosDef
  --> e : ∀ (x : Fin 4 → Space), ECG.gauss (square 4 (eA_A b)) (ECG.points 4 (zp (es_A b))) (x ∘ ⇑(Equiv.symm (Equiv.addRight 2 ^ y * Equiv.symm (spinPerm 4 2 p))).symm) = ECG.gauss (square 4 fun i j => eA_A b (qm_perm 4 2 p ((i + y * 2) % 4)) (qm_perm 4 2 p ((j + y * 2) % 4))) (ECG.points 4 fun i => zp (es_A b) (qm_perm 4 2 p ((i + y * 2) % 4))) x
  simp only [Equiv.symm_symm] at e
  --> e : ∀ (x : Fin 4 → Space), ECG.gauss (square 4 (eA_A b)) (ECG.points 4 (zp (es_A b))) (x ∘ ⇑…) = …
  unfold el_A; extract_lets q B t C0 C1 C2 C3 K r m u
  --> q : ℕ → ℕ;  B : ℕ → ℕ → ℝ;  t : ℕ → ℝ;  C0 C1 C2 C3 K : ℕ → ℕ → ℝ;  r m u : ℕ → ℝ
  --> ⊢ … = Real.exp (∑ i ∈ range 4, (es_A a i - t i) * u i) * √(Real.pi ^ 4 / (C0 0 0 * C1 1 1 * C2 2 2 * C3 3 3)) ^ 3 * (∑ i ∈ range 4, (3 * ∑ j ∈ range 4, eA_A a i j * ∑ l ∈ range 4, K j l * B i l - 2 * u i ^ 2 + (∑ j ∈ range i, ainv (K i i - K i j - K j i + K j j) (m i - m j) - 4 * ainv (K i i) (m i))) + 0 - Eup_A)
  rw [funext fun z : Config 4 => (e (sg x • z)).trans (gauss_sg _ (fun i => es_A b (q i)) x z)]
  --> ⊢ BB 2 beryllium Eup_A … (ECG.gauss (square 4 fun i j => eA_A b (qm_perm 4 2 p ((i + y * 2) % 4)) (qm_perm 4 2 p ((j + y * 2) % 4))) (ECG.points 4 (zp fun i => sg x * es_A b (q i)))) = …
  refine (BB_gauss _ _ _ (pd a ha) (B:=B) P (es_A a) t C0 K m u rfl rfl rfl rfl).trans ?_
  have d : ∏ k ∈ range 4, eliminate C0 k k k = C0 0 0*C1 1 1*C2 2 2*C3 3 3 := by simp only [prod_range_succ, prod_range_zero, one_mul]; /-> ⊢ eliminate C0 0 0 0 * eliminate C0 1 1 1 * eliminate C0 2 2 2 * eliminate C0 3 3 3 = C0 0 0 * C1 1 1 * C2 2 2 * C3 3 3 -/ rfl
  rw [d, rep_A]
  simp only [beryllium, List.map, List.sum_cons, List.sum_nil, ax, axd]; /-> ⊢ … * (∑ x ∈ range 4, (3 * ∑ j ∈ range 4, eA_A a x j * ∑ l ∈ range 4, K j l * B x l - 2 * u x ^ 2 + (∑ j ∈ range x, ainv (K x x - K x j - K j x + K j j) (m x - m j) - (4 * qm_avg_inv (K x x) ((m x - 0) ^ 2) + 0))) + 0 - Eup_A) = Real.exp (∑ i ∈ range 4, (es_A a i - t i) * u i) * √(Real.pi ^ 4 / (C0 0 0 * C1 1 1 * C2 2 2 * C3 3 3)) ^ 3 * … -/ simp only [← ainv_eq, one_mul, add_zero, sub_zero, sub_neg_eq_add]
end W
end
end

-- Module Up_B
def Up_B.Facts : Prop :=
  (∀ «a» : ℕ, «a» < (Numerics.«en_B») → ((∀ «i» : ℕ, «i» < (6 : ℕ) → (∀ «j» : ℕ, «j» < (6 : ℕ) → ((Numerics.«eA_B» «a» «i» «j») = (Numerics.«eA_B» «a» «j» «i»)))) ∧ (Numerics.psd (6 : ℕ) fun «i» «j» : ℕ => ((Numerics.«eA_B» «a» «i» «j») - (if («i» = «j») then (0.0001 : ℝ) else (0 : ℝ)))))) ∧
  (((∑ «i» ∈ Finset.range (Numerics.«en_B»), (∑ «j» ∈ Finset.range («i» + (1 : ℕ)), ((((if («j» = «i») then ((1 : ℝ)) else ((2 : ℝ))) * (Numerics.«ec_B» «i»)) * (Numerics.«ec_B» «j»)) * (∑ «x» ∈ Finset.range (2 : ℕ), (∑ «y» ∈ Finset.range (2 : ℕ), (∑ «p» ∈ Finset.range (Numerics.«qm_perms» (6 : ℕ) (3 : ℕ)), ((Numerics.«qm_perm_sign» (6 : ℕ) (3 : ℕ) «p») * (Numerics.«el_B» «i» «j» «x» «y» «p»))))))))) < (0 : ℝ)) ∧
  True
section
noncomputable section
namespace W
open QM Numerics Finset
lemma rep_B : nuclearRepulsion nuclei = 8.5/2.507 := by
  have a (x y : ℝ) : ‖(!₂[0,0,x] : Space)-!₂[0,0,y]‖ = |x-y| := by rw [← Real.sqrt_sq_eq_abs, ← axd, Real.sqrt_sq (norm_nonneg _)]; rfl
  simp only [nuclearRepulsion, nuclei, List.map, a]; norm_num
lemma upper_B (h : Up_B.Facts) : (molecule 6 3 nuclei).groundEnergy < Eup_B := by
  have pd (a) (ha : a<en_B) : (square 6 (eA_B a)).PosDef := posDef_square (by norm_num) (h.1 a ha).1 (h.1 a ha).2
  have ax (c : ℝ) : (!₂[0,0,c] : Space) = axis c := rfl
  refine upper_gen 3 nuclei _ (Equiv.addRight (3:Fin 6)) (by decide) (by decide) (fun x => ?_) (by decide +kernel) (fun a ha => ECG.trial_gauss (pd a ha) (ECG.points 6 (zp (es_B a)))) ec_B (lt_of_eq_of_lt ?_ h.2.1)
  --> x : Space
  --> ⊢ (List.map (fun n => n.1 / ‖-x - n.2‖) nuclei).sum = (List.map (fun n => n.1 / ‖x - n.2‖) nuclei).sum
  · have e (c) : ‖-x-axis c‖ = ‖x-axis (-c)‖ := by rw [← norm_neg]; congr 1; ext k; fin_cases k <;> simp [axis, add_comm]
    simp only [nuclei, List.map, ax, e, neg_neg, neg_zero, List.sum_cons] <;> ring
  refine sc fun a ha => sc fun b hb => congrArg₂ _ (by simp) (sc fun x _ => sc fun y hy => sc fun p _ => congrArg _ ?_)
  --> a : ℕ;  ha : a < en_B;  b : ℕ;  hb : b < a + 1;  x : ℕ;  x✝¹ : x < 2;  y : ℕ;  hy : y < 2;  p : ℕ
  --> x✝ : p < qm_perms 6 3
  --> ⊢ (BB 3 nuclei Eup_B (ECG.gauss (square 6 (eA_B a)) (ECG.points 6 (zp (es_B a)))) fun x_1 => ECG.gauss (square 6 (eA_B b)) (ECG.points 6 (zp (es_B b))) ((sg x • x_1) ∘ ⇑(Equiv.addRight 3 ^ y * Equiv.symm (spinPerm 6 3 p)))) = el_B a b x y p
  have tv : ∀ y<2, ∀ i : Fin 6, (((Equiv.addRight (3:Fin 6))^y).symm i).val = (i.val+y*3)%6 := by decide +kernel
  obtain ⟨P,e⟩ := ECG.permute_tables (pd b (by omega)) (σ:=((Equiv.addRight (3:Fin 6))^y*(spinPerm 6 3 p).symm : Equiv.Perm _).symm) (q:=fun i => qm_perm 6 3 p ((i+y*3)%6)) (fun i => by rw [← tv y hy, ← spinPerm_val]; rfl) (zp (es_B b))
  --> P : (square 6 fun i j => eA_B b (qm_perm 6 3 p ((i + y * 3) % 6)) (qm_perm 6 3 p ((j + y * 3) % 6))).PosDef
  --> e : ∀ (x : Fin 6 → Space), ECG.gauss (square 6 (eA_B b)) (ECG.points 6 (zp (es_B b))) (x ∘ ⇑(Equiv.symm (Equiv.addRight 3 ^ y * Equiv.symm (spinPerm 6 3 p))).symm) = ECG.gauss (square 6 fun i j => eA_B b (qm_perm 6 3 p ((i + y * 3) % 6)) (qm_perm 6 3 p ((j + y * 3) % 6))) (ECG.points 6 fun i => zp (es_B b) (qm_perm 6 3 p ((i + y * 3) % 6))) x
  simp only [Equiv.symm_symm] at e
  --> e : ∀ (x : Fin 6 → Space), ECG.gauss (square 6 (eA_B b)) (ECG.points 6 (zp (es_B b))) (x ∘ ⇑…) = …
  unfold el_B; extract_lets q B t C0 C1 C2 C3 C4 C5 K r m u
  --> q : ℕ → ℕ;  B : ℕ → ℕ → ℝ;  t : ℕ → ℝ;  C0 C1 C2 C3 C4 C5 K : ℕ → ℕ → ℝ;  r m u : ℕ → ℝ
  --> ⊢ … = Real.exp (∑ i ∈ range 6, (es_B a i - t i) * u i) * √(Real.pi ^ 6 / (C0 0 0 * C1 1 1 * C2 2 2 * C3 3 3 * C4 4 4 * C5 5 5)) ^ 3 * (∑ i ∈ range 6, (3 * ∑ j ∈ range 6, eA_B a i j * ∑ l ∈ range 6, K j l * B i l - 2 * u i ^ 2 + (∑ j ∈ range i, ainv (K i i - K i j - K j i + K j j) (m i - m j) - (4 * ainv (K i i) (m i) + (ainv (K i i) (m i - RH) + ainv (K i i) (m i + RH))))) + 8.5 / 2.507 - Eup_B)
  rw [funext fun z : Config 6 => (e (sg x • z)).trans (gauss_sg _ (fun i => es_B b (q i)) x z)]
  --> ⊢ BB 3 nuclei Eup_B … (ECG.gauss (square 6 fun i j => eA_B b (qm_perm 6 3 p ((i + y * 3) % 6)) (qm_perm 6 3 p ((j + y * 3) % 6))) (ECG.points 6 (zp fun i => sg x * es_B b (q i)))) = …
  refine (BB_gauss _ _ _ (pd a ha) (B:=B) P (es_B a) t C0 K m u rfl rfl rfl rfl).trans ?_
  have d : ∏ k ∈ range 6, eliminate C0 k k k = C0 0 0*C1 1 1*C2 2 2*C3 3 3*C4 4 4*C5 5 5 := by simp only [prod_range_succ, prod_range_zero, one_mul]; /-> ⊢ eliminate C0 0 0 0 * eliminate C0 1 1 1 * eliminate C0 2 2 2 * eliminate C0 3 3 3 * eliminate C0 4 4 4 * eliminate C0 5 5 5 = … -/ rfl
  rw [d, rep_B]
  simp only [nuclei, List.map, List.sum_cons, List.sum_nil, ax, axd]; simp only [← ainv_eq, one_mul, add_zero, sub_zero, sub_neg_eq_add, RH]
end W
end
end

-- Module Cer_A
def Cer_A.Facts : Prop :=
  (∀ «f» : ℕ, «f» < (4 : ℕ) → (∀ «p» : ℕ, «p» < (Numerics.«n_A») → (∀ «q» : ℕ, «q» < (Numerics.«n_A») → ((Numerics.«lab_A» «f» «p» «q») < (Numerics.«NB_A»))))) ∧
  (∀ «c» : ℕ, «c» < (4 : ℕ) → (((Numerics.«kr_A» «c») ≤ (Numerics.«n_A»)) ∧ (((Numerics.«ki_A» «c») ≤ (Numerics.«n_A»)) ∧ ((((Numerics.«kr_A» «c») ≤ (Numerics.«nA_A»)) ∨ ((Numerics.«ki_A» «c») ≤ (Numerics.«nA_A»))) ∧ (((«c» < (2 : ℕ)) ∨ ((Numerics.«kr_A» «c») ≤ (Numerics.«ki_A» «c»))) ∧ (((0 : ℝ) ≤ (Numerics.«tq_A» «c»)) ∧ (Numerics.psd (Numerics.«kr_A» «c») fun «p» «q» : ℕ => (Numerics.«ZC_A» «c» «p» «q»)))))))) ∧
  (Numerics.psd (Numerics.«n_A») fun «p» «q» : ℕ => (((Numerics.«MM_A» «p» «q») - (Numerics.«X2_A» «p» «q»)) + (if («p» = «q») then (Numerics.«eps_A») else (0 : ℝ)))) ∧
  (((0 : ℝ) ≤ (Numerics.«eps_A»)) ∧ ((Numerics.«Elo_A») ≤ (((-Numerics.«X0_A») - ((Numerics.«eps_A») * (4 : ℝ)))))) ∧
  True
section
noncomputable section
namespace W
open QM Numerics Finset
lemma ZG_eq_A (f p q r s) : ZG_A f p q r s = if lab_A f p q=lab_A f r s then ∑ k ∈ range (nk_A f (lab_A f p q)), LG_A (opi_A f p q) k*LG_A (opi_A f r s) k else 0 := by
  have this (f b i j) : Zc_A f b i j = Zd_A f b i j := by
    unfold Zc_A; split_ifs with h; swap; /-> h : ¬(opf_A i = f ∧ opp_A i = b ∧ opq_A i ≤ j ∧ j < NOp_A)  ⊢ Zd_A f b i j = Zd_A f b i j -/ rfl
    --> h : opf_A i = f ∧ opp_A i = b ∧ opq_A i ≤ j ∧ j < NOp_A  ⊢ Zt_A i (j - opq_A i) = Zd_A f b i j
    obtain ⟨a,b,c,d⟩ := h; /-> a : opf_A i = f;  b : opp_A i = b✝;  c : opq_A i ≤ j;  d : j < NOp_A  ⊢ Zt_A i (j - opq_A i) = Zd_A f b✝ i j -/ simp [Zt_A, a, b, c, d]
  by_cases h : lab_A f p q=0 <;> simp [ZG_A, this, Zd_A, h, nk_A]
lemma Xs_sym_A (p q r s) : Xs_A p q r s = Xs_A r s p q := by unfold Xs_A; /-> ⊢ -(X4_A p q r s + X4_A q p s r + X4_A r s p q + X4_A s r q p) / 2 = -(X4_A r s p q + X4_A s r q p + X4_A p q r s + X4_A q p s r) / 2 -/ ring
lemma Xs_sw_A (p q r s) : Xs_A p q r s = Xs_A q p s r := by unfold Xs_A; /-> ⊢ -(X4_A p q r s + X4_A q p s r + X4_A r s p q + X4_A s r q p) / 2 = -(X4_A q p s r + X4_A p q r s + X4_A s r q p + X4_A r s p q) / 2 -/ ring
lemma Xs_zero_A (h : Cer_A.Facts) {p q r s} (hq : nA_A≤q) (hr : nA_A≤ r) (hs : nA_A≤ s) : Xs_A p q r s = 0 := by
  have a (f p q r s) (h : nA_A≤p ∧ nA_A≤q ∨ nA_A≤ r ∧ nA_A≤ s) : ZG_A f p q r s = 0 := by
    refine if_neg ?_; unfold lab_A; /-> ⊢ ¬((if p < nA_A ∨ q < nA_A then labd_A f p q else 0) ≠ 0 ∧ (if p < nA_A ∨ q < nA_A then labd_A f p q else 0) = if r < nA_A ∨ s < nA_A then labd_A f r s else 0) -/ split_ifs <;> omega
  have b (p q r s) (H : q=s → nA_A≤q ∧ (nA_A≤p ∨ nA_A≤ r)) : (if q=s then ∑ c ∈ range 4, (if q<ki_A c then WC_A c p r else 0) else 0) = 0 := by
    split_ifs; swap; /-> h✝ : ¬q = s  ⊢ 0 = 0 -/ rfl
    --> h✝ : q = s  ⊢ (∑ c ∈ range 4, if q < ki_A c then WC_A c p r else 0) = 0
    refine sz fun c hc => ?_; have := (h.2.1 c hc).2.2.1; unfold WC_A; /-> c : ℕ;  hc : c < 4;  this : kr_A c ≤ nA_A ∨ ki_A c ≤ nA_A  ⊢ (if q < ki_A c then if p < kr_A c then if r < kr_A c then if c < 2 then ZC_A c p r else -ZC_A c p r - if p = r then tq_A c else 0 else 0 else 0 else 0) = 0 -/ split_ifs <;> first | rfl | omega
  simp (disch := omega) only [Xs_A, X4_A, a, b]; /-> ⊢ -(∑ x ∈ range 2, (0 - 0 - 2 * 0) - 0 + (∑ x ∈ range 2, (0 - 0 - 2 * 0) - 0) + (∑ x ∈ range 2, (0 - 0 - 2 * 0) - 0) + (∑ x ∈ range 2, (0 - 0 - 2 * 0) - 0)) / 2 = 0 -/ simp
lemma cert_A (h : Cer_A.Facts) (γ Γ) (R : Rep (4:ℕ) γ Γ) : Elo_A ≤ T2 n_A (fun p q => MM_A p q*γ p q) - T4 n_A (fun p q r s => Xs_A p q r s*Γ p q r s)/2 := by
  obtain ⟨h1,h2,h3,⟨h4,h5⟩,-⟩ := h
  --> h1 : ∀ f < 4, ∀ p < n_A, ∀ q < n_A, lab_A f p q < NB_A
  --> h2 : ∀ c < 4, kr_A c ≤ n_A ∧ ki_A c ≤ n_A ∧ (kr_A c ≤ nA_A ∨ ki_A c ≤ nA_A) ∧ (c < 2 ∨ kr_A c ≤ ki_A c) ∧ 0 ≤ tq_A c ∧ psd (kr_A c) fun p q => ZC_A c p q
  --> h3 : psd n_A fun p q => MM_A p q - X2_A p q + if p = q then eps_A else 0;  h4 : 0 ≤ eps_A
  --> h5 : Elo_A ≤ -X0_A - eps_A * 4
  rw [Nat.cast_ofNat] at R
  --> R : Rep 4 γ Γ
  have l (f) (hf : f<4) : ∀ i ∈ range n_A ×ˢ range n_A, lab_A f i.1 i.2<NB_A := fun i hi => by simp at hi; /-> f : ℕ;  hf : f < 4;  i : ℕ × ℕ;  hi : i.1 < n_A ∧ i.2 < n_A  ⊢ lab_A f i.1 i.2 < NB_A -/ exact h1 f hf _ hi.1 _ hi.2
  have e1 (f) : T4 n_A (fun p q r s => ZG_A f p q r s*Γ p s q r) = T4 n_A fun p q r s => ZG_A f p r s q*Γ p q r s := by rw [T4c, T4b]
  have e2 (f) : T4 n_A (fun p q r s => ZG_A f p q r s*Γ p s r q) = T4 n_A fun p q r s => ZG_A f p s r q*Γ p q r s := by rw [T4c, T4b, T4c]
  have tp (g : ℕ×ℕ → ℕ×ℕ → ℝ) : ∑ i ∈ range n_A ×ˢ range n_A, ∑ j ∈ range n_A ×ˢ range n_A, g i j = T4 n_A fun p q r s => g (p,q) (r,s) := by simp only [sum_product, T4]
  have G0 (f) (hf : f<4) := sum_nonneg (s:=range NB_A) fun b _ => sum_nonneg (s:=range (nk_A f b)) fun k _ => R.G0 (range n_A ×ˢ range n_A) (fun i => if lab_A f i.1 i.2=b then LG_A (opi_A f i.1 i.2) k else 0) (LD_A f b k)
  have G1 (f) (hf : f<4) := sum_nonneg (s:=range NB_A) fun b _ => sum_nonneg (s:=range (nk_A f b)) fun k _ => R.G1 (range n_A ×ˢ range n_A) (fun i => if lab_A f i.1 i.2=b then LG_A (opi_A f i.1 i.2) k else 0)
  --> G1 : ∀ f < 4, 0 ≤ ∑ i ∈ range NB_A, ∑ i_1 ∈ range (nk_A f i), ∑ i_2 ∈ range n_A ×ˢ range n_A, ∑ j ∈ range n_A ×ˢ range n_A, ((if lab_A f i_2.1 i_2.2 = i then LG_A (opi_A f i_2.1 i_2.2) i_1 else 0) * if lab_A f j.1 j.2 = i then LG_A (opi_A f j.1 j.2) i_1 else 0) * (3 * SpinOrbitals.δ i_2.2 j.2 * γ i_2.1 j.1 - Γ i_2.1 j.2 i_2.2 j.1 - 2 * Γ i_2.1 j.2 j.1 i_2.2)
  have G (f) (hf : f<2) := add_nonneg (G0 f (by omega)) (G1 (f+2) (by omega))
  have G' (f) (hf : f<2) : 0 ≤ T4 n_A (fun p q r s => (ZG_A f p r s q-ZG_A (f+2) p r s q-2*ZG_A (f+2) p s r q)*Γ p q r s) +
      T2 n_A (fun p r => (∑ q ∈ range n_A, (ZG_A f p q r q+3*ZG_A (f+2) p q r q)+2*∑ k ∈ range (nk_A f (lab_A f p r)), LD_A f (lab_A f p r) k*LG_A (opi_A f p r) k)*γ p r) + ∑ b ∈ range NB_A, ∑ k ∈ range (nk_A f b), LD_A f b k^2 := by
    have g := G f hf
    simp only [sum_add_distrib] at g
    rw [blk2 (l f (by omega)), blk2 (l (f+2) (by omega)), blk1 (l f (by omega)), tp, tp] at g
    simp only [← ZG_eq_A, mul_add, mul_sub, mul_assoc, mul_left_comm (ZG_A _ _ _ _ _) (2:ℝ), mul_left_comm (ZG_A _ _ _ _ _) (3:ℝ), T4add, T4sub, T4mul, T4d, e1, e2, sum_product, ← mul_sum] at g
    simp only [sub_mul, add_mul, T4sub, mul_assoc, T4mul, sum_add_distrib, ← mul_sum, T2] at g ⊢; linarith
  have C (c) (hc : c<4) : 0 ≤ T2 n_A (fun p r => ((4-1)*WC_A c p r-if p=r ∧ p<ki_A c then tau_A c else 0)*γ p r) - T4 n_A (fun p q r s => (if q=s then if q<ki_A c then WC_A c p r else 0 else 0)*Γ p q r s) + tau_A c*4 := by
    obtain ⟨a,b,-,d,e,f⟩ := h2 c hc
    --> a : kr_A c ≤ n_A;  b : ki_A c ≤ n_A;  d : c < 2 ∨ kr_A c ≤ ki_A c;  e : 0 ≤ tq_A c
    --> f : psd (kr_A c) fun p q => ZC_A c p q
    have sy (p q) : cA 4 γ Γ (ki_A c) p q = cA 4 γ Γ (ki_A c) q p := by simp only [cA, R.γs p q, R.Γs p _ q]
    have : 0 ≤ T2 n_A (fun p r => WC_A c p r*cA 4 γ Γ (ki_A c) p r)+tau_A c*(4-∑ r ∈ range (ki_A c), γ r r) := by
      simp only [T2, WC_A, tau_A, ite_mul, zero_mul, sum_ite_irrel, sum_const_zero, sum_ext a]
      --> ⊢ 0 ≤ (if c < 2 then ∑ x ∈ range (kr_A c), ∑ x_1 ∈ range (kr_A c), ZC_A c x x_1 * cA 4 γ Γ (ki_A c) x x_1 else ∑ x ∈ range (kr_A c), ∑ x_1 ∈ range (kr_A c), (-ZC_A c x x_1 - if x = x_1 then tq_A c else 0) * cA 4 γ Γ (ki_A c) x x_1) + if c < 2 then 0 else (2 * ∑ p ∈ range (kr_A c), ZC_A c p p + tq_A c * (4 - 1)) * (4 - ∑ r ∈ range (ki_A c), γ r r)
      split_ifs with k
      --> k : c < 2
      --> ⊢ 0 ≤ ∑ x ∈ range (kr_A c), ∑ x_1 ∈ range (kr_A c), ZC_A c x x_1 * cA 4 γ Γ (ki_A c) x x_1 + 0
      · simpa using psd_trace f (R.A (ki_A c) _) fun i _ j _ => sy i j
      --> k : ¬c < 2
      --> ⊢ 0 ≤ ∑ x ∈ range (kr_A c), ∑ x_1 ∈ range (kr_A c), (-ZC_A c x x_1 - if x = x_1 then tq_A c else 0) * cA 4 γ Γ (ki_A c) x x_1 + (2 * ∑ p ∈ range (kr_A c), ZC_A c p p + tq_A c * (4 - 1)) * (4 - ∑ r ∈ range (ki_A c), γ r r)
      · have u := psd_trace f (R.H (ki_A c) _ (by omega)) fun i _ j _ => by rw [sy, SpinOrbitals.δ_comm]
        --> u : 0 ≤ ∑ i ∈ range (kr_A c), ∑ j ∈ range (kr_A c), ZC_A c i j * (2 * SpinOrbitals.δ i j * (4 - ∑ r ∈ range (ki_A c), γ r r) - cA 4 γ Γ (ki_A c) i j)
        have v := mul_le_mul_of_nonneg_left (R.Q (ki_A c) (kr_A c) (by omega)) e
        --> v : tq_A c * ∑ p ∈ range (kr_A c), cA 4 γ Γ (ki_A c) p p ≤ tq_A c * ((4 - 1) * (4 - ∑ r ∈ range (ki_A c), γ r r))
        generalize (4-∑ r ∈ range (ki_A c), γ r r) = T at *
        --> T : ℝ
        --> u : 0 ≤ ∑ i ∈ range (kr_A c), ∑ j ∈ range (kr_A c), ZC_A c i j * (2 * SpinOrbitals.δ i j * T - cA 4 γ Γ (ki_A c) i j)
        --> v : tq_A c * ∑ p ∈ range (kr_A c), cA 4 γ Γ (ki_A c) p p ≤ tq_A c * ((4 - 1) * T)
        --> ⊢ 0 ≤ ∑ x ∈ range (kr_A c), ∑ x_1 ∈ range (kr_A c), (-ZC_A c x x_1 - if x = x_1 then tq_A c else 0) * cA 4 γ Γ (ki_A c) x x_1 + (2 * ∑ p ∈ range (kr_A c), ZC_A c p p + tq_A c * (4 - 1)) * T
        simp +contextual only [mul_sub, sub_mul, neg_mul, sum_neg_distrib, sum_sub_distrib, SpinOrbitals.δ, mul_ite, ite_mul, mul_zero, zero_mul, sum_ite_eq, if_true, ← sum_mul, ← mul_sum, Nat.cast_ofNat] at u ⊢; /-> u : 0 ≤ (∑ i ∈ range (kr_A c), ZC_A c i i) * (2 * 1 * T) - ∑ x ∈ range (kr_A c), ∑ x_1 ∈ range (kr_A c), ZC_A c x x_1 * cA 4 γ Γ (ki_A c) x x_1  ⊢ 0 ≤ -∑ x ∈ range (kr_A c), ∑ x_1 ∈ range (kr_A c), ZC_A c x x_1 * cA 4 γ Γ (ki_A c) x x_1 - tq_A c * ∑ i ∈ range (kr_A c), cA 4 γ Γ (ki_A c) i i + (… + (tq_A c * 4 - tq_A c * 1)) * T -/ linarith
    rw [T4b]
    --> ⊢ 0 ≤ (… - T4 n_A fun p q r s => (if r = s then if r < ki_A c then WC_A c p q else 0 else 0) * Γ p r q s) + tau_A c * 4
    simp only [cA, mul_sub (WC_A _ _ _), mul_left_comm (WC_A _ _ _)] at this
    --> this : 0 ≤ (T2 n_A fun p r => (4 - 1) * (WC_A c p r * γ p r) - WC_A c p r * ∑ r_1 ∈ range (ki_A c), Γ p r_1 r r_1) + …
    simp +contextual only [T2, T4, sub_mul _ _ (γ _ _), one_mul, sum_sub_distrib, ite_and, ite_mul, zero_mul, sum_ite_eq, if_true, sum_ext b, mul_assoc, ← mul_sum, mul_sub (WC_A _ _ _), mul_left_comm (WC_A _ _ _) (4:ℝ)] at this ⊢; /-> this : 0 ≤ (4 - 1) * ∑ i ∈ range n_A, ∑ i_1 ∈ range n_A, WC_A c i i_1 * γ i i_1 - ∑ x ∈ range n_A, ∑ x_1 ∈ range n_A, WC_A c x x_1 * ∑ r ∈ range (ki_A c), Γ x r x_1 r + …  ⊢ 0 ≤ (4 - 1) * ∑ i ∈ range n_A, ∑ i_1 ∈ range n_A, WC_A c i i_1 * γ i i_1 - tau_A c * ∑ i ∈ range (ki_A c), γ i i - ∑ x ∈ range n_A, ∑ x_1 ∈ range n_A, WC_A c x x_1 * ∑ i ∈ range (ki_A c), Γ x i x_1 i + tau_A c * 4 -/ linarith
  have S : T4 n_A (fun p q r s => Xs_A p q r s*Γ p q r s) = -2*T4 n_A (fun p q r s => X4_A p q r s*Γ p q r s) := by
    have a (X : ℕ → ℕ → ℕ → ℕ → ℝ) : T4 n_A (fun p q r s => X q p s r*Γ p q r s) = T4 n_A (fun p q r s => X p q r s*Γ p q r s) := by rw [T4a, T4c]; congr! 6; /-> x✝³ x✝² x✝¹ x✝ : ℕ  ⊢ Γ x✝² x✝³ x✝ x✝¹ = Γ x✝³ x✝² x✝¹ x✝ -/ exact R.Γw ..
    have b (X : ℕ → ℕ → ℕ → ℕ → ℝ) : T4 n_A (fun p q r s => X r s p q*Γ p q r s) = T4 n_A (fun p q r s => X p q r s*Γ p q r s) := by rw [T4t]; congr! 6; /-> x✝³ x✝² x✝¹ x✝ : ℕ  ⊢ Γ x✝¹ x✝ x✝³ x✝² = Γ x✝³ x✝² x✝¹ x✝ -/ exact R.Γs ..
    simp only [Xs_A, show ∀ x : ℝ, -x/2 = -0.5*x from fun x => by ring, mul_assoc, T4mul, add_mul, T4add]
    --> ⊢ -0.5 * ((((T4 n_A …) + T4 n_A fun p q r s => X4_A q p s r * Γ p q r s) + T4 n_A fun p q r s => X4_A r s p q * Γ p q r s) + T4 n_A fun p q r s => X4_A s r q p * Γ p q r s) = -2 * T4 n_A fun p q r s => X4_A p q r s * Γ p q r s
    linarith [a X4_A, b X4_A, a fun p q r s => X4_A r s p q]
  have P := psd_trace h3 (R.γp _) fun i _ j _ => R.γs i j
  --> P : 0 ≤ ∑ i ∈ range n_A, ∑ j ∈ range n_A, (MM_A i j - X2_A i j + if i = j then eps_A else 0) * γ i j
  have T := mul_le_mul_of_nonneg_left (R.tr n_A) h4
  --> T : eps_A * ∑ r ∈ range n_A, γ r r ≤ eps_A * 4
  simp +contextual only [add_mul, sub_mul, sum_add_distrib, sum_sub_distrib, ite_mul, zero_mul, sum_ite_eq, if_true, ← mul_sum] at P
  --> P : 0 ≤ ∑ x ∈ range n_A, ∑ x_1 ∈ range n_A, MM_A x x_1 * γ x x_1 - ∑ x ∈ range n_A, ∑ x_1 ∈ range n_A, X2_A x x_1 * γ x x_1 + eps_A * ∑ i ∈ range n_A, γ i i
  have A := add_nonneg (sum_nonneg fun f hf => G' f (mem_range.1 hf)) (sum_nonneg fun f hf => C f (mem_range.1 hf))
  have x4 (k) (f : ℕ → ℕ → ℕ → ℕ → ℕ → ℝ) : ∑ c ∈ range k, T4 n_A (f c) = T4 n_A fun p q r s => ∑ c ∈ range k, f c p q r s := by simp only [T4, sum_comm (s:=range k)]
  have x2 (k) (f : ℕ → ℕ → ℕ → ℝ) : ∑ c ∈ range k, T2 n_A (f c) = T2 n_A fun p q => ∑ c ∈ range k, f c p q := by simp only [T2, sum_comm (s:=range k)]
  rw [sum_add_distrib, sum_add_distrib, sum_add_distrib, sum_sub_distrib, x4, x4, x2, x2] at A
  simp only [← sum_mul, sum_ite_irrel, sum_const_zero] at A
  rw [S]; simp only [X4_A, sub_mul _ _ (Γ _ _ _ _), T4sub]
  --> ⊢ Elo_A ≤ … - -2 * ((T4 n_A fun p q r s => (∑ f ∈ range 2, (ZG_A f p r s q - ZG_A (f + 2) p r s q - 2 * ZG_A (f + 2) p s r q)) * Γ p q r s) - T4 n_A fun p q r s => (if q = s then ∑ c ∈ range 4, if q < ki_A c then WC_A c p r else 0 else 0) * Γ p q r s) / 2
  simp only [X2_A, add_mul _ _ (γ _ _), Nat.cast_ofNat, X0_A, ← sum_mul] at P h5
  --> P : 0 ≤ … - ∑ x ∈ range n_A, ∑ x_1 ∈ range n_A, ((∑ f ∈ range 2, (∑ q ∈ range n_A, (ZG_A f x q x_1 q + 3 * ZG_A (f + 2) x q x_1 q) + 2 * ∑ k ∈ range (nk_A f (lab_A f x x_1)), LD_A f (lab_A f x x_1) k * LG_A (opi_A f x x_1) k)) * γ x x_1 + (∑ c ∈ range 4, ((4 - 1) * WC_A c x x_1 - if x = x_1 ∧ x < ki_A c then tau_A c else 0)) * γ x x_1) + eps_A * ∑ i ∈ range n_A, γ i i
  --> h5 : Elo_A ≤ -(∑ f ∈ range 2, ∑ b ∈ range NB_A, ∑ k ∈ range (nk_A f b), LD_A f b k ^ 2 + (∑ i ∈ range 4, tau_A i) * 4) - eps_A * 4
  simp only [T2, sum_add_distrib] at A P ⊢; linarith
end W
end
end

-- Module Pot
def Pot.Facts : Prop :=
  ((∀ «j» : ℕ, «j» < ((Numerics.«nq») + (1 : ℕ)) → (((0 : ℝ) ≤ (Numerics.«qa» «j»)) ∧ ((0 : ℝ) ≤ (Numerics.«qc» «j»)))) ∧ ((0 : ℝ) < (Numerics.«qf» (0 : ℝ)))) ∧
  ((∀ «i» : ℕ, «i» < (2200000 : ℕ) → ((Numerics.«qg» («i» + (1 : ℕ))) ≤ (Numerics.«qf» (Numerics.«qg» «i»)))) ∧ … (the rest restates the numerics in Lean)
section
noncomputable section
namespace W
open QM Numerics Finset
lemma kg0 (h : Pot.Facts) : ∀ j<nq+1, 0≤kg j := fun j hj => by unfold kg; split_ifs; rfl; /-> h✝ : ¬j = 0  ⊢ 0 ≤ qa j -/ exact (h.1.1 j hj).1
lemma q_ok (h : Pot.Facts) {r : ℝ} (hr : 0< r) : 0<qf r ∧ 1≤(1/r+0.000001)*qf r := by
  obtain ⟨⟨a,b⟩,⟨c,d⟩,_⟩ := h
  --> a : ∀ j < nq + 1, 0 ≤ qa j ∧ 0 ≤ qc j;  b : 0 < qf 0
  --> right✝ : (∀ j < nV, 0 ≤ va j) ∧ (∀ i < 36000, -v00 ≤ vP (vg i) (vg (i + 1)) 0 + ∑ k ∈ range 5, min 0 (vP (vg i) (vg (i + 1)) (k + 1))) ∧ (∀ i < 36000, -54e-4 ≤ vQ (vg i) (vg (i + 1)) 0 + ∑ k ∈ range 5, min 0 (vQ (vg i) (vg (i + 1)) (k + 1))) ∧ True
  --> c : ∀ i < 2200000, qg (i + 1) ≤ qf (qg i);  d : 1000000 ≤ qg 2200000
  have mono {x : ℝ} (hx : 0≤x) (h : x≤ r) : qf x ≤ qf r := sum_le_sum fun j hj => by
    --> x : ℝ;  hx : 0 ≤ x;  h : x ≤ r;  j : ℕ;  hj : j ∈ range (nq + 1)
    --> ⊢ kc j * Real.exp (-kg j * x ^ 2) ≤ kc j * Real.exp (-kg j * r ^ 2)
    obtain ⟨u,v⟩ := a j (mem_range.1 hj)
    --> u : 0 ≤ qa j;  v : 0 ≤ qc j
    unfold kc kg; split_ifs; simp; simp only [neg_mul]; /-> h✝ : ¬j = 0  ⊢ -(qc j * Real.exp (-(qa j * x ^ 2))) ≤ -(qc j * Real.exp (-(qa j * r ^ 2))) -/ gcongr
  have p := b.trans_le (mono le_rfl hr.le)
  --> p : 0 < qf r
  have g0 (i) : 0≤qg i := div_nonneg (sub_nonneg.2 (Real.one_le_exp (by positivity))) (by norm_num)
  have k : ∀ i≤2200000, min r (qg i) ≤ qf r := by
    intro i; induction i with
    --> ⊢ 0 ≤ 2200000 → min r (qg 0) ≤ qf r
    | zero => simp [qg, p.le]
    | succ i ih =>
      --> i : ℕ;  ih : i ≤ 2200000 → min r (qg i) ≤ qf r  ⊢ i + 1 ≤ 2200000 → min r (qg (i + 1)) ≤ qf r
      intro hi; rcases le_total r (qg i) with h|h
      --> hi : i + 1 ≤ 2200000;  h : r ≤ qg i
      · exact (min_le_left _ _).trans (by simpa [h] using ih (by omega))
      --> hi : i + 1 ≤ 2200000;  h : qg i ≤ r
      · exact (min_le_right _ _).trans ((c i hi).trans (mono (g0 i) h))
  refine ⟨p, ?_⟩; rw [add_mul, one_div_mul_eq_div]
  --> ⊢ 1 ≤ qf r / r + 1e-6 * qf r
  rcases min_le_iff.1 (k _ le_rfl) with h|h
  --> h : r ≤ qf r
  · linarith [(one_le_div hr).2 h]
  --> h : qg 2200000 ≤ qf r
  · linarith [div_pos p hr]
def Vg (c : ℝ) (x : Space) : ℝ := ∑ j ∈ range nV, vc j*Real.exp (-va j*‖x-axis c‖^2)
lemma Vg_s (h : Pot.Facts) (c) : Slow (Vg c) := Slow.sum _ fun j hj => (Slow.const _).mul
  (Tempered.exp (by fun_prop) 0 fun x => by nlinarith [sq_nonneg ‖x-axis c‖, h.2.2.1 j (mem_range.1 hj)]).slow
lemma Vg_b (h : Pot.Facts) (c) {u} (hu : Test u) :
    (∫ x, 1/‖x-axis c‖*u x^2) ≤ (∫ x, Vg c x*u x^2) + 0.00000156*(∫ x, gradSq u x) ∧
    (∫ x, Vg c x*u x^2) ≤ 1.0021*(∫ x, 1/‖x-axis c‖*u x^2) + 0.000404*(∫ x, gradSq u x) + 0.0054*∫ x, u x^2 := by
  have hs := Vg_s h c
  --> hs : Slow (Vg c)
  obtain ⟨-,-,a,b,d,-⟩ := h
  --> a : ∀ j < nV, 0 ≤ va j
  --> b : ∀ i < 36000, -v00 ≤ vP (vg i) (vg (i + 1)) 0 + ∑ k ∈ range 5, min 0 (vP (vg i) (vg (i + 1)) (k + 1))
  --> d : ∀ i < 36000, -54e-4 ≤ vQ (vg i) (vg (i + 1)) 0 + ∑ k ∈ range 5, min 0 (vQ (vg i) (vg (i + 1)) (k + 1))
  have H := hardy hu (axis c)
  --> H : ∫ (x : Space), 1 / ‖x - axis c‖ ^ 2 * u x ^ 2 ≤ 4 * ∫ (x : Space), gradSq u x
  have key (y z w B : ℝ) (h : ∀ x, 0<‖x-axis c‖ → B ≤ y/‖x-axis c‖^2+z/‖x-axis c‖+w*Vg c x) :
      ∫ x, B*u x^2 ≤ ∫ x, y*(1/‖x-axis c‖^2*u x^2)+z*(1/‖x-axis c‖*u x^2)+w*(Vg c x*u x^2) :=
    integral_mono_ae (by fun_prop) (by fun_prop) ((volume.ae_ne (axis c)).mono fun x hx =>
      (mul_le_mul_of_nonneg_right (h x (by simpa [sub_eq_zero] using hx)) (sq_nonneg _)).trans_eq (by ring))
  have k1 := key 0.00000039 (-1) 1 0 fun x hx => by
    --> x : Space;  hx : 0 < ‖x - axis c‖  ⊢ 0 ≤ 39e-8 / ‖x - axis c‖ ^ 2 + -1 / ‖x - axis c‖ + 1 * Vg c x
    have e : Vg c x = v00+∑ j ∈ range nV, (if va j=0 then 0 else vc j)*Real.exp (-va j*‖x-axis c‖^2) := by
      rw [v00, ← sum_add_distrib]; /-> ⊢ Vg c x = ∑ x_1 ∈ range nV, ((if va x_1 = 0 then vc x_1 else 0) + (if va x_1 = 0 then 0 else vc x_1) * Real.exp (-va x_1 * ‖x - axis c‖ ^ 2)) -/ exact sc fun j _ => by split_ifs with z <;> simp [*]
    have := ((minorant_poles 0.00000039 (-1) (by norm_num)).add (.sum fun j hj => minorant_gaussian (if va j=0 then 0 else vc j) (a j hj))).le (g:=vg) b (by simp) (by simp [vg]) hx (by simp [vg]) (by simp [vg])
    --> this : -v00 ≤ 39e-8 / ‖x - axis c‖ ^ 2 + -1 / ‖x - axis c‖ + ∑ j ∈ range nV, (if va j = 0 then 0 else vc j) * Real.exp (-va j * ‖x - axis c‖ ^ 2)
    linarith
  --> k1 : ∫ (x : Space), 0 * u x ^ 2 ≤ ∫ (x : Space), 39e-8 * (1 / ‖x - axis c‖ ^ 2 * u x ^ 2) + -1 * (1 / ‖x - axis c‖ * u x ^ 2) + 1 * (Vg c x * u x ^ 2)
  have k2 := key 0.000101 1.0021 (-1) (-0.0054) fun x hx => by
    --> x : Space;  hx : 0 < ‖x - axis c‖
    --> ⊢ -54e-4 ≤ 101e-6 / ‖x - axis c‖ ^ 2 + 1.0021 / ‖x - axis c‖ + -1 * Vg c x
    simpa [Vg] using ((minorant_poles 0.000101 1.0021 (by norm_num)).add (.sum fun j hj => minorant_gaussian (-vc j) (a j hj))).le (g:=vg) d (by simp) (by simp [vg]) hx (by simp [vg]) (by simp [vg])
  --> k2 : ∫ (x : Space), -54e-4 * u x ^ 2 ≤ ∫ (x : Space), 101e-6 * (1 / ‖x - axis c‖ ^ 2 * u x ^ 2) + 1.0021 * (1 / ‖x - axis c‖ * u x ^ 2) + -1 * (Vg c x * u x ^ 2)
  simp (disch := fun_prop) only [integral_add, integral_const_mul] at k1 k2
  --> k1 : 0 * ∫ (a : Space), u a ^ 2 ≤ ((39e-8 * ∫ (a : Space), 1 / ‖a - axis c‖ ^ 2 * u a ^ 2) + -1 * ∫ (a : Space), 1 / ‖a - axis c‖ * u a ^ 2) + 1 * ∫ (a : Space), Vg c a * u a ^ 2
  --> k2 : -54e-4 * ∫ (a : Space), u a ^ 2 ≤ ((101e-6 * ∫ (a : Space), 1 / ‖a - axis c‖ ^ 2 * u a ^ 2) + 1.0021 * ∫ (a : Space), 1 / ‖a - axis c‖ * u a ^ 2) + -1 * ∫ (a : Space), Vg c a * u a ^ 2
  constructor <;> linarith
lemma form_c (Z : ℝ) (c) {u} (hu : Test u) : form₁ (fun x => -Z/‖x-c‖) u u = (∫ x, gradSq u x)/2 - Z*∫ x, 1/‖x-c‖*u x^2 := by
  rw [form₁_self (by fun_prop) hu.trial, sub_eq_add_neg, ← integral_const_mul, ← integral_neg]; congr 2; ext; /-> ⊢ -Z / ‖x✝ - c‖ * u x✝ ^ 2 = -(Z * (1 / ‖x✝ - c‖ * u x✝ ^ 2)) -/ ring
def pot (k : ℝ) (n : ℕ) (Z C : ℕ → ℝ) (x : Space) : ℝ := k-∑ c ∈ range n, Z c*Vg (C c) x
lemma pot_s (h : Pot.Facts) (k n Z C) : Slow (pot k n Z C) := (Slow.const _).sub (Slow.sum _ fun _ _ => (Slow.const _).mul (Vg_s h _))
lemma form_pot (h : Pot.Facts) (k n Z C) {u} (hu : Trial u) : form₁ (pot k n Z C) u u = (∫ x, gradSq u x)/2 + k*(∫ x, u x^2) - ∑ c ∈ range n, Z c*∫ x, Vg (C c) x*u x^2 := by
  have I (c) : Integrable fun x => Z c*(Vg (C c) x*u x^2) := by have := Vg_s h (C c); /-> this : Slow (Vg (C c)) -/ fun_prop
  rw [form₁_self (pot_s h ..).weight hu]; simp only [pot, sub_mul, sum_mul, mul_assoc]
  --> ⊢ (∫ (x : Space), gradSq u x) / 2 + ∫ (x : Space), k * u x ^ 2 - ∑ x_1 ∈ range n, Z x_1 * (Vg (C x_1) x * u x ^ 2) = …
  rw [integral_sub (by fun_prop) (integrable_finsetSum _ fun c _ => I c), integral_finsetSum _ fun c _ => I c]; simp only [integral_const_mul]; /-> ⊢ (∫ (x : Space), gradSq u x) / 2 + ((k * ∫ (a : Space), u a ^ 2) - ∑ x ∈ range n, Z x * ∫ (a : Space), Vg (C x) a * u a ^ 2) = ((∫ (x : Space), gradSq u x) / 2 + k * ∫ (a : Space), u a ^ 2) - … -/ ring
lemma few (h : Pot.Facts) {k : ℝ} {Z C : ℕ → ℝ} {n K : ℕ} (z0 : 0<Z 0) (z1 : Z 0≤7) (hK : #(hydrogenShells n) ≤ K) (hk : 0.0054*Z 0+0.994*(1.0021/0.994*Z 0/(n+1))^2/2 ≤ k) :
    IndexLE Trial (fun f => form₁ (pot k 1 Z C) f f) K := by
  have w := (pot_s h k 1 Z C).weight
  --> w : Weight (pot k 1 Z C)
  have zp : 0<1.0021/0.994*Z 0 := by positivity
  refine IndexLE.mono (fewBelow_trial (ρ:=0) w ((isL2Form_form₁ w).test.fewBelow (hydrogenShells n) (fun q x => hydrogenState (1.0021/0.994*Z 0) q (x-axis (C 0)))
    (fun q hq => ((trial_hydrogenState zp hq).comp (Proper.id.sub_const _)).memLp) hK fun f hf H => ?_)) (by simp +contextual)
  --> f : Space → ℝ;  hf : Test f
  --> H : ∀ a ∈ hydrogenShells n, ∫ (x : Space), hydrogenState (1.0021 / 0.994 * Z 0) a (x - axis (C 0)) * f x = 0
  --> ⊢ 0 * ∫ (x : Space), f x ^ 2 ≤ form₁ (pot k 1 Z C) f f
  have a := hydrogen_shells zp (axis (C 0)) n hf
  --> a : (bohrLevel (1.0021 / 0.994 * Z 0) n * ∫ (x : Space), f x ^ 2) - ∑ q ∈ hydrogenShells n, (bohrLevel (1.0021 / 0.994 * Z 0) n - bohrLevel (1.0021 / 0.994 * Z 0) (q.2.2 + q.1)) * (∫ (x : Space), hydrogenState (1.0021 / 0.994 * Z 0) q (x - axis (C 0)) * f x) ^ 2 ≤ form₁ (fun x => -(1.0021 / 0.994 * Z 0) / ‖x - axis (C 0)‖) f f
  rw [sum_eq_zero fun q hq => by simp only [H q hq]; simp, form_c _ _ hf, bohrLevel] at a
  --> a : (-(1.0021 / 0.994 * Z 0 / (↑n + 1)) ^ 2 / 2 * ∫ (x : Space), f x ^ 2) - 0 ≤ (∫ (x : Space), gradSq f x) / 2 - 1.0021 / 0.994 * Z 0 * ∫ (x : Space), 1 / ‖x - axis (C 0)‖ * f x ^ 2
  rw [form_pot h _ _ _ _ hf.trial, sum_range_one]
  --> ⊢ 0 * ∫ (x : Space), f x ^ 2 ≤ ((∫ (x : Space), gradSq f x) / 2 + k * ∫ (x : Space), f x ^ 2) - Z 0 * ∫ (x : Space), Vg (C 0) x * f x ^ 2
  have b := mul_le_mul_of_nonneg_left (Vg_b h (C 0) hf).2 z0.le
  --> b : Z 0 * ∫ (x : Space), Vg (C 0) x * f x ^ 2 ≤ Z 0 * (((1.0021 * ∫ (x : Space), 1 / ‖x - axis (C 0)‖ * f x ^ 2) + 404e-6 * ∫ (x : Space), gradSq f x) + 54e-4 * ∫ (x : Space), f x ^ 2)
  have g : 0 ≤ ∫ x, gradSq f x := integral_nonneg fun x => by unfold gradSq; /-> x : Space  ⊢ 0 x ≤ ∑ k, pd (unit k) f x ^ 2 -/ positivity
  have s : 0 ≤ ∫ x, f x^2 := by positivity
  linarith [mul_le_mul_of_nonneg_right hk s, mul_le_mul_of_nonneg_right z1 g]
lemma pd2 {f : Space → ℝ} (hf : ContDiff ℝ (⊤:ℕ∞) f) {x v} {g : ℝ → ℝ} {d} (h : ∀ t, HasDerivAt (fun t : ℝ => f (x+t•v)) (g t) t) (h' : HasDerivAt g d 0) : pd v (pd v f) x = d := by
  have c : ContDiff ℝ 1 (pd v f) := (hf.fderiv_right (m:=1) (by decide)).clm_apply contDiff_const
  refine pd_of_line (c.differentiable (by simp) x) ?_
  --> ⊢ HasDerivAt (fun t => pd v f (x + t • v)) d 0
  convert h' using 1; ext t
  --> t : ℝ  ⊢ pd v f (x + t • v) = g t
  refine HasDerivAt.unique ?_ (h t)
  --> ⊢ HasDerivAt (fun t => f (x + t • v)) (pd v f (x + t • v)) t
  exact (hf.differentiable (by simp) _).hasFDerivAt.comp_hasDerivAt t (by simpa using ((hasDerivAt_id t).smul_const v).const_add x)
lemma line2 (w z d : ℂ) (m : ℕ) (a y K : ℝ) : ∃ g : ℝ → ℝ, (∀ t, HasDerivAt (fun t : ℝ => (w*(z+t*d)^m).re*Real.exp (-a*(y+t)^2)*K) (g t) t) ∧
    HasDerivAt g (((w*m*d*(m-1:ℕ)*d*z^(m-1-1)).re-4*a*y*(w*m*d*z^(m-1)).re+(4*a^2*y^2-2*a)*(w*z^m).re)*Real.exp (-a*y^2)*K) 0 := by
  have A (w : ℂ) (m : ℕ) (t : ℝ) : HasDerivAt (fun t : ℝ => (w*(z+t*d)^m).re) (w*m*d*(z+t*d)^(m-1)).re t :=
    (((((hasDerivAt_id' (t:ℂ)).mul_const d).const_add z).fun_pow m).const_mul w).real_of_complex.congr_deriv (by congr 1; /-> t : ℝ  ⊢ w * (↑m * (z + ↑t * d) ^ (m - 1) * (1 * d)) = w * ↑m * d * (z + ↑t * d) ^ (m - 1) -/ ring)
  have B (t : ℝ) : HasDerivAt (fun t => Real.exp (-a*(y+t)^2)) (-2*a*(y+t)*Real.exp (-a*(y+t)^2)) t :=
    ((((hasDerivAt_id' t).const_add y).fun_pow 2).const_mul (-a)).exp.congr_deriv (by simp; /-> t : ℝ  ⊢ Real.exp (-(a * (y + t) ^ 2)) * (a * (2 * (y + t))) = 2 * a * (y + t) * Real.exp (-(a * (y + t) ^ 2)) -/ ring)
  refine ⟨_, fun t => ((A w m t).fun_mul (B t)).mul_const K, ?_⟩
  --> ⊢ HasDerivAt (fun t => ((w * ↑m * d * (z + ↑t * d) ^ (m - 1)).re * Real.exp (-a * (y + t) ^ 2) + (w * (z + ↑t * d) ^ m).re * (-2 * a * (y + t) * Real.exp (-a * (y + t) ^ 2))) * K) … 0
  refine ((((A _ _ 0).fun_mul (B 0)).fun_add ((A _ _ 0).fun_mul ((((hasDerivAt_id' (0:ℝ)).const_add y).const_mul (-2*a)).fun_mul (B 0)))).mul_const K).congr_deriv ?_
  simp only [Complex.ofReal_zero, zero_mul, add_zero]; /-> ⊢ (… * Real.exp (-a * y ^ 2) + (w * ↑m * d * z ^ (m - 1)).re * (-2 * a * y * Real.exp (-a * y ^ 2)) + ((w * ↑m * d * z ^ (m - 1)).re * (-2 * a * y * Real.exp (-a * y ^ 2)) + (w * z ^ m).re * (-2 * a * 1 * Real.exp (-a * y ^ 2) + -2 * a * y * (-2 * a * y * Real.exp (-a * y ^ 2))))) * K = ((w * ↑m * d * ↑(m - 1) * d * z ^ (m - 1 - 1)).re - … + …) * Real.exp (-a * y ^ 2) * K -/ ring
lemma pg_e (t a b c x) : pg t a b c x = (om t*(x 0+x 1*Complex.I)^mo t).re*Real.exp (-a*x 0^2)*Real.exp (-a*x 1^2)*Real.exp (-b*(x 2-c)^2) := by
  rw [pg, G2, ncz, mul_add, Real.exp_add, Hh, cz, Complex.mk_eq_add_mul_I, G1]; /-> ⊢ … * (Real.exp (-a * x.ofLp 0 ^ 2) * Real.exp (-a * x.ofLp 1 ^ 2)) * Real.exp (-b * (x.ofLp 2 - c) ^ 2) = (om t * (↑(x.ofLp 0) + ↑(x.ofLp 1) * Complex.I) ^ mo t).re * Real.exp (-a * x.ofLp 0 ^ 2) * Real.exp (-a * x.ofLp 1 ^ 2) * Real.exp (-b * (x.ofLp 2 - c) ^ 2) -/ ring
lemma pg_sm (t a b c) : ContDiff ℝ (⊤:ℕ∞) (pg t a b c) := by
  rw [funext (pg_e t a b c)]
  --> ⊢ ContDiff ℝ ↑⊤ fun x => (om t * (↑(x.ofLp 0) + ↑(x.ofLp 1) * Complex.I) ^ mo t).re * Real.exp (-a * x.ofLp 0 ^ 2) * Real.exp (-a * x.ofLp 1 ^ 2) * Real.exp (-b * (x.ofLp 2 - c) ^ 2)
  have : ContDiff ℝ (⊤:ℕ∞) Complex.re := Complex.reCLM.contDiff
  have : ContDiff ℝ (⊤:ℕ∞) Complex.im := Complex.imCLM.contDiff
  have : ContDiff ℝ (⊤:ℕ∞) Complex.ofReal := Complex.ofRealCLM.contDiff
  fun_prop
lemma lap_pg (t a b c x) : lap (pg t a b c) x = (4*a^2*‖cz x‖^2-4*a*(mo t+1)+4*b^2*(x 2-c)^2-2*b)*pg t a b c x := by
  obtain ⟨g0,a0,b0⟩ := line2 (om t) (x 0+x 1*Complex.I) 1 (mo t) a (x 0) (Real.exp (-a*x 1^2)*Real.exp (-b*(x 2-c)^2))
  --> g0 : ℝ → ℝ
  --> a0 : ∀ (t_1 : ℝ), HasDerivAt (fun t_2 => (om t * (↑(x.ofLp 0) + ↑(x.ofLp 1) * Complex.I + ↑t_2 * 1) ^ mo t).re * Real.exp (-a * (x.ofLp 0 + t_2) ^ 2) * (Real.exp (-a * x.ofLp 1 ^ 2) * Real.exp (-b * (x.ofLp 2 - c) ^ 2))) (g0 t_1) t_1
  --> b0 : HasDerivAt g0 (((om t * ↑(mo t) * 1 * ↑(mo t - 1) * 1 * (↑(x.ofLp 0) + ↑(x.ofLp 1) * Complex.I) ^ (mo t - 1 - 1)).re - 4 * a * x.ofLp 0 * (om t * ↑(mo t) * 1 * (↑(x.ofLp 0) + ↑(x.ofLp 1) * Complex.I) ^ (mo t - 1)).re + (4 * a ^ 2 * x.ofLp 0 ^ 2 - 2 * a) * (om t * (↑(x.ofLp 0) + ↑(x.ofLp 1) * Complex.I) ^ mo t).re) * Real.exp (-a * x.ofLp 0 ^ 2) * (Real.exp (-a * x.ofLp 1 ^ 2) * Real.exp (-b * (x.ofLp 2 - c) ^ 2))) 0
  obtain ⟨g1,a1,b1⟩ := line2 (om t) (x 0+x 1*Complex.I) Complex.I (mo t) a (x 1) (Real.exp (-a*x 0^2)*Real.exp (-b*(x 2-c)^2))
  --> g1 : ℝ → ℝ
  --> a1 : ∀ (t_1 : ℝ), HasDerivAt (fun t_2 => (om t * (↑(x.ofLp 0) + ↑(x.ofLp 1) * Complex.I + ↑t_2 * Complex.I) ^ mo t).re * Real.exp (-a * (x.ofLp 1 + t_2) ^ 2) * (Real.exp (-a * x.ofLp 0 ^ 2) * Real.exp (-b * (x.ofLp 2 - c) ^ 2))) (g1 t_1) t_1
  obtain ⟨g2,a2,b2⟩ := line2 (om t) (x 0+x 1*Complex.I) 0 (mo t) b (x 2-c) (Real.exp (-a*x 0^2)*Real.exp (-a*x 1^2))
  --> g2 : ℝ → ℝ
  --> a2 : ∀ (t_1 : ℝ), HasDerivAt (fun t_2 => (om t * (↑(x.ofLp 0) + ↑(x.ofLp 1) * Complex.I + ↑t_2 * 0) ^ mo t).re * Real.exp (-b * (x.ofLp 2 - c + t_2) ^ 2) * (Real.exp (-a * x.ofLp 0 ^ 2) * Real.exp (-a * x.ofLp 1 ^ 2))) (g2 t_1) t_1
  rw [lap, Fin.sum_univ_three, pd2 (v:=unit 0) (pg_sm ..) (fun t => (a0 t).congr_of_eventuallyEq (.of_forall fun s => ?_)) b0, pd2 (v:=unit 1) (pg_sm ..) (fun t => (a1 t).congr_of_eventuallyEq (.of_forall fun s => ?_)) b1, pd2 (v:=unit 2) (pg_sm ..) (fun t => (a2 t).congr_of_eventuallyEq (.of_forall fun s => ?_)) b2]
  · rw [pg_e, ncz]; rcases mo t with _|m
    · simp; ring
    --> m : ℕ  ⊢ (long)
    · rw [pow_succ _ m]; simp; ring
  --> a0 : ∀ (t : ℝ), HasDerivAt (fun t => (om t✝ * (… + ↑t * 1) ^ mo t✝).re * Real.exp (-a * (x.ofLp 0 + t) ^ 2) * …) (g0 t) t
  --> b0 : HasDerivAt g0 (((om t✝ * ↑(mo t✝) * 1 * ↑(mo t✝ - 1) * 1 * … ^ (mo t✝ - 1 - 1)).re - 4 * a * x.ofLp 0 * (om t✝ * ↑(mo t✝) * 1 * … ^ (mo t✝ - 1)).re + (4 * a ^ 2 * x.ofLp 0 ^ 2 - 2 * a) * (om t✝ * … ^ mo t✝).re) * Real.exp (-a * x.ofLp 0 ^ 2) * …) 0
  --> a1 : ∀ (t : ℝ), HasDerivAt (fun t => (om t✝ * (… + ↑t * Complex.I) ^ mo t✝).re * Real.exp (-a * (x.ofLp 1 + t) ^ 2) * …) (g1 t) t
  --> a2 : ∀ (t : ℝ), HasDerivAt (fun t => (om t✝ * (… + ↑t * 0) ^ mo t✝).re * Real.exp (-b * (x.ofLp 2 - c + t) ^ 2) * …) (g2 t) t
  --> t s : ℝ
  --> ⊢ (fun t => pg t✝ a b c (x + t • unit 2)) s = (fun t => (om t✝ * (↑(x.ofLp 0) + ↑(x.ofLp 1) * Complex.I + ↑t * 0) ^ mo t✝).re * Real.exp (-b * (x.ofLp 2 - c + t) ^ 2) * (Real.exp (-a * x.ofLp 0 ^ 2) * Real.exp (-a * x.ofLp 1 ^ 2))) s
  all_goals simp [pg_e, unit, -Complex.mul_re]; ring_nf
lemma sends_pg (t) {a b} (ha : 0<a) (hb : 0<b) (c) {V f} (hV : Slow V) (hf : Trial f) :
    form₁ V (pg t a b c) f = ∫ x, (V x-2*a^2*‖cz x‖^2+2*a*(mo t+1)-2*b^2*(x 2-c)^2+b)*pg t a b c x*f x := by
  have := trial_pg t ha hb c
  --> this : Trial (pg t a b c)
  exact green₁ [] hV.weight this hf (by simp only [ncz]; fun_prop) (fun x _ => ((pg_sm ..).of_le (by decide)).contDiffAt) fun x _ => by rw [lap_pg]; /-> x : Space;  x✝ : x ∉ []  ⊢ -((4 * a ^ 2 * ‖cz x‖ ^ 2 - 4 * a * (↑(mo t) + 1) + 4 * b ^ 2 * (x.ofLp 2 - c) ^ 2 - 2 * b) * pg t a b c x) / 2 + V x * pg t a b c x = … -/ ring
end W
end
end

-- Module Int_A
def Int_A.Facts : Prop :=
  ((∀ «u» : ℕ, «u» < (Numerics.«nu_A») → (((0 : ℝ) < (Numerics.«ua_A» «u»)) ∧ ((Numerics.«ut_A» «u») < (17 : ℕ)))) ∧ ((∀ «v» : ℕ, «v» < (Numerics.«nv_A») → ((0 : ℝ) < (Numerics.«vb_A» «v»))) ∧ ((∀ «p» : ℕ, «p» < (Numerics.«np_A») → (((Numerics.«pu_A» «p») < … (the rest restates the numerics in Lean)
section
noncomputable section
namespace W
open QM Numerics Finset
def vf_A (v : ℕ) := fz (vb_A v) (vz_A v) (vp_A v)
def pb_A (p : ℕ) := pr (ut_A (pu_A p)) (ua_A (pu_A p)) (vf_A (pv_A p))
def orb_A (P : ℕ) := comb (ln_A P) (C_A P) fun k => pb_A (lo_A P+k)
local notation "KK" => ker (nq+1) kc kg
lemma pb_r_A (h : Int_A.Facts) : ∀ p<np_A, Rapid (pb_A p) := fun p hp =>
  rapid_pr _ (h.1.1 _ (h.1.2.2.1 p hp).1).1 (h.1.2.1 _ (h.1.2.2.1 p hp).2) _ _
lemma lo_lt_A (h : Int_A.Facts) {P} (hP : P<n_A) {k} (hk : k<ln_A P) : lo_A P+k<np_A := by have := h.1.2.2.2 P hP; /-> this : lo_A P + ln_A P ≤ np_A -/ omega
lemma orb_r_A (h : Int_A.Facts) : ∀ p<n_A, Rapid (orb_A p) := fun _ hp => comb_r fun _ hk => pb_r_A h _ (lo_lt_A h hp hk)
lemma orb_d_A (h : Int_A.Facts) {P} (hP : P<n_A) : orb_A P = comb np_A (Cd_A P) pb_A := by
  ext x; simp only [orb_A, comb]; rw [sparse1 (n:=np_A) (m:=ln_A P) (lo_A P+·) (·-lo_A P) _ fun k hk => ⟨lo_lt_A h hP hk, by simp⟩]
  --> x : Space
  --> ⊢ ∑ x_1 ∈ range (ln_A P), C_A P x_1 * pb_A (lo_A P + x_1) x = ∑ w ∈ range (ln_A P), Cd_A P (lo_A P + w) * pb_A (lo_A P + w) x
  · exact sc fun k hk => by simp [Cd_A, hk]
  --> x : Space  ⊢ ∀ r < np_A, r - lo_A P < ln_A P ∧ lo_A P + (r - lo_A P) = r ∨ Cd_A P r * pb_A r x = 0
  · intro r _; unfold Cd_A; split_ifs; left; omega; /-> r : ℕ;  a✝ : r < np_A;  h✝ : ¬(lo_A P ≤ r ∧ r < lo_A P + ln_A P)  ⊢ r - lo_A P < ln_A P ∧ lo_A P + (r - lo_A P) = r ∨ 0 * pb_A r x = 0 -/ simp
lemma ZT_eq_A (hp : Pot.Facts) (h : Int_A.Facts) {j a b c d} (hj : j<nq+1) (ha : a<nv_A) (hb : b<nv_A) (hc : c<nv_A) (hd : d<nv_A) :
    ZT_A j (zi_A a b) (zi_A c d) = ZI (kg j) (vf_A a) (vf_A b) (vf_A c) (vf_A d) := by
  have k (a b c d) (ha : a<nv_A) (hb : b<nv_A) (hc : c<nv_A) (hd : d<nv_A) : (if (vp_A a+vp_A b+vp_A c+vp_A d)%2=1 then 0 else Z4_A j a b c d) = ZI (kg j) (vf_A a) (vf_A b) (vf_A c) (vf_A d) := by
    split_ifs with e; /-> e : (vp_A a + vp_A b + vp_A c + vp_A d) % 2 = 1  ⊢ 0 = ZI (kg j) (vf_A a) (vf_A b) (vf_A c) (vf_A d) -/ exact (ZI_zero e).symm
    --> e : ¬(vp_A a + vp_A b + vp_A c + vp_A d) % 2 = 1
    --> ⊢ Z4_A j a b c d = ZI (kg j) (vf_A a) (vf_A b) (vf_A c) (vf_A d)
    have p := add_pos (h.1.2.1 a ha) (h.1.2.1 b hb); have q := add_pos (h.1.2.1 c hc) (h.1.2.1 d hd)
    --> p : 0 < vb_A a + vb_A b;  q : 0 < vb_A c + vb_A d
    simp only [ZI, vf_A, fz_mul p, fz_mul q]; rw [Z2_eq p q (kg0 hp j hj)]
    simp only [Z4_A, sum_mul, mul_assoc, Z2, zk_A, zc_A]
  rcases h.2.1 a ha b hb with ⟨x,y⟩|⟨x,y⟩ <;> rcases h.2.1 c hc d hd with ⟨z,w⟩|⟨z,w⟩ <;> rw [ZT_A,x,y,z,w,k _ _ _ _ ‹_› ‹_› ‹_› ‹_›] <;> simp only [ZI, mul_comm]
lemma U3_eq_A : U3_A = U2 := by
  ext; simp only [U3_A, U2]; congr 1; /-> x✝⁶ x✝⁵ x✝⁴ x✝³ : ℕ;  x✝² x✝¹ x✝ : ℝ  ⊢ (long) -/ exact sc fun i _ => by split_ifs with h <;> simp [*]
set_option maxHeartbeats 200000 in
lemma grp_ok_A {g ty z m} (J : grp_A g ty z m=1) : (∀ t<z, ucl_A ty (t/nA_A) (t%nA_A)≠g ∨ t/nA_A<t%nA_A ∨ job_A g (nO_A*nO_A+2*t+ty) ty (t/nA_A) (t%nA_A)=1) ∧ ∀ i< m, ∀ j< m, i<j ∨ job_A g (i*nO_A+j) ty (i*nO_A+j) (j*nO_A+i)=1 := by
  have io {p : Prop} {d : Decidable p} (h : @ite _ p d 1 0 = 1) : p := by split_ifs at h with k; /-> k : p;  h : 1 = 1 -/ exact k
  unfold grp_A at J; extract_lets U jb at J
  --> U : ℕ → ℕ → ℕ → ℝ;  jb : ℕ → ℕ → ℕ → ℕ
  --> J : (if (∀ t < z, ucl_A ty (t / nA_A) (t % nA_A) ≠ g ∨ t / nA_A < t % nA_A ∨ jb (nO_A * nO_A + 2 * t + ty) (t / nA_A) (t % nA_A) = 1) ∧ ∀ i < m, ∀ j < m, i < j ∨ jb (i * nO_A + j) (i * nO_A + j) (j * nO_A + i) = 1 then 1 else 0) = 1
  have e : ∀ x a b, jb x a b = job_A g x ty a b := fun _ _ _ => rfl
  have k := io J; simp only [e] at k; /-> k : (∀ t < z, ucl_A ty (t / nA_A) (t % nA_A) ≠ g ∨ t / nA_A < t % nA_A ∨ job_A g (nO_A * nO_A + 2 * t + ty) ty (t / nA_A) (t % nA_A) = 1) ∧ ∀ i < m, ∀ j < m, i < j ∨ job_A g (i * nO_A + j) ty (i * nO_A + j) (j * nO_A + i) = 1 -/ exact k
def Ox_A (ty a b : ℕ) (f g : Space → ℝ) : ℝ := ∑ r ∈ range np_A, 1*∑ s ∈ range np_A, FP_A ty a b r s*IM KK ty f g (pb_A r) (pb_A s)
lemma job_ok_A (hp : Pot.Facts) (h : Int_A.Facts) {g x ty a b} (J : job_A g x ty a b=1) : ∃ O : ℕ → ℕ → ℝ,
    (∀ P<n_A, ∀ Q<n_A, O P Q = Ox_A ty a b (orb_A P) (orb_A Q)) ∧
    (ty≠2 ∨ ∀ e<2, (∀ c<NS_A, near_A (if e=0 then O (P1_A c) (P2_A c) else O (P2_A c) (P1_A c)) c (NS_A+if e=0 then a else b)=1) ∧ ∀ k<nO_A*nO_A, near_A (∑ p ∈ range n_A, ∑ q ∈ range n_A, fO_A k p q*if e=0 then O p q else O q p) (NS_A+k) (NS_A+if e=0 then a else b)=1) ∧
    ∀ c<NS_A, ga_A c≠b ∨ ∀ d<NS_A, ga_A d≠a ∨ (gs_A c+gs_A d)%2≠ty ∨ near_A (O (gp_A c) (gp_A d)) c d=1 := by
  unfold job_A at J; extract_lets F T U K H O at J
  --> F : ℕ → ℕ → ℝ;  T : ℕ → ℕ → ℕ → ℕ → ℝ;  U : ℕ → ℕ → ℕ → ℝ;  K H O : ℕ → ℕ → ℝ
  have io {p : Prop} {d : Decidable p} {x : ℕ} (h : @ite _ p d x 0 = 1) : p ∧ x=1 := by split_ifs at h with k; /-> k : p;  h : x = 1 -/ exact ⟨k,h⟩
  have j1 := (io J).1; have j2 := (io (io J).2).1; have j3 := (io (io (io J).2).2).1
  --> j1 : ∀ w < nw_A g, ∀ e < wl_A x w, wr_A x w e < np_A ∧ ws_A x w e < np_A ∧ iw_A x (wr_A x w e) (ws_A x w e) = w ∧ ie_A x (wr_A x w e) (ws_A x w e) = e ∧ pu_A (wr_A x w e) = wu_A g w ∧ pu_A (ws_A x w e) = wv_A g w ∧ (vp_A (pv_A (wr_A x w e)) + vp_A (pv_A (ws_A x w e))) % 2 = jp_A x
  --> j2 : ∀ r < np_A, ∀ s < np_A, iw_A x r s < nw_A g ∧ ie_A x r s < wl_A x (iw_A x r s) ∧ wr_A x (iw_A x r s) (ie_A x r s) = r ∧ ws_A x (iw_A x r s) (ie_A x r s) = s ∨ F r s = 0
  --> j3 : ∀ p < nu_A, ∀ q < nu_A, ∀ w < nw_A g, Uz_A ty p q (wu_A g w) (wv_A g w) = 0 ∨ ou_A g (oi_A g p q) = p ∧ ov_A g (oi_A g p q) = q
  have j4 := And.intro (io (io (io (io J).2).2).2).1 (io (io (io (io (io J).2).2).2).2).1
  --> j4 : (ty ≠ 2 ∨ ∀ h < 2, (∀ c < NS_A, near_A (if h = 0 then O (P1_A c) (P2_A c) else O (P2_A c) (P1_A c)) c (NS_A + if h = 0 then a else b) = 1) ∧ ∀ k < nO_A * nO_A, near_A (∑ p ∈ range n_A, ∑ q ∈ range n_A, fO_A k p q * if h = 0 then O p q else O q p) (NS_A + k) (NS_A + if h = 0 then a else b) = 1) ∧ ∀ c < NS_A, ga_A c ≠ b ∨ ∀ d < NS_A, ga_A d ≠ a ∨ (gs_A c + gs_A d) % 2 ≠ ty ∨ near_A (O (gp_A c) (gp_A d)) c d = 1
  clear J
  refine ⟨O, fun P hP Q hQ => ?_, j4⟩; clear j4
  --> P : ℕ;  hP : P < n_A;  Q : ℕ;  hQ : Q < n_A  ⊢ O P Q = Ox_A ty a b (orb_A P) (orb_A Q)
  have B : Bil (Ox_A ty a b) := Bil.sum fun r hr => Bil.sum fun s hs => IM_bil (kg0 hp) ty (pb_r_A h r hr) (pb_r_A h s hs)
  rw [orb_A, orb_A, B.ex (fun _ hk => pb_r_A h _ (lo_lt_A h hP hk)) (fun _ hk => pb_r_A h _ (lo_lt_A h hQ hk))]
  --> ⊢ O P Q = ∑ i ∈ range (ln_A P), C_A P i * ∑ j ∈ range (ln_A Q), C_A Q j * Ox_A ty a b (pb_A (lo_A P + i)) (pb_A (lo_A Q + j))
  suffices ∀ p<np_A, ∀ q<np_A, ¬(ty=0 ∧ pv_A p<pv_A q) → K p q = Ox_A ty a b (pb_A p) (pb_A q) by
    --> this : ∀ p < np_A, ∀ q < np_A, ¬(ty = 0 ∧ pv_A p < pv_A q) → K p q = Ox_A ty a b (pb_A p) (pb_A q)
    refine sc fun k hk => congrArg _ (sc fun l hl => congrArg _ ?_)
    --> k : ℕ;  hk : k < ln_A P;  l : ℕ;  hl : l < ln_A Q
    --> ⊢ K (if ty = 0 ∧ pv_A (lo_A P + k) < pv_A (lo_A Q + l) then lo_A Q + l else lo_A P + k) (if ty = 0 ∧ pv_A (lo_A P + k) < pv_A (lo_A Q + l) then lo_A P + k else lo_A Q + l) = Ox_A ty a b (pb_A (lo_A P + k)) (pb_A (lo_A Q + l))
    by_cases c : ty=0 ∧ pv_A (lo_A P+k)<pv_A (lo_A Q+l)
    --> c : ty = 0 ∧ pv_A (lo_A P + k) < pv_A (lo_A Q + l)
    · rw [if_pos c, if_pos c, this _ (lo_lt_A h hQ hl) _ (lo_lt_A h hP hk) fun d => c.2.not_gt d.2]
      --> ⊢ Ox_A ty a b (pb_A (lo_A Q + l)) (pb_A (lo_A P + k)) = Ox_A ty a b (pb_A (lo_A P + k)) (pb_A (lo_A Q + l))
      simp only [Ox_A, IM, if_pos c.1]; /-> ⊢ ∑ x ∈ range np_A, 1 * ∑ x_1 ∈ range np_A, FP_A ty a b x x_1 * I4 KK (pb_A (lo_A Q + l)) (pb_A x) (pb_A (lo_A P + k)) (pb_A x_1) = ∑ x ∈ range np_A, 1 * ∑ x_1 ∈ range np_A, FP_A ty a b x x_1 * I4 KK (pb_A (lo_A P + k)) (pb_A x) (pb_A (lo_A Q + l)) (pb_A x_1) -/ exact sc fun _ _ => congrArg _ (sc fun _ _ => congrArg _ (I4_13 ..))
    --> c : ¬(ty = 0 ∧ pv_A (lo_A P + k) < pv_A (lo_A Q + l))
    · rw [if_neg c, if_neg c, this _ (lo_lt_A h hP hk) _ (lo_lt_A h hQ hl) c]
  intro p p1 q q1 tri
  --> p : ℕ;  p1 : p < np_A;  q : ℕ;  q1 : q < np_A;  tri : ¬(ty = 0 ∧ pv_A p < pv_A q)
  have u := fun p hp => (h.1.2.2.1 p hp).1
  --> u : ∀ p < np_A, pu_A p < nu_A
  have v := fun p hp => (h.1.2.2.1 p hp).2
  --> v : ∀ p < np_A, pv_A p < nv_A
  have up := fun p hp => (h.1.1 _ (u p hp)).1
  --> up : ∀ p < np_A, 0 < ua_A (pu_A p)
  have I (r) (r1 : r<np_A) (s) (s1 : s<np_A) : IM KK ty (pb_A p) (pb_A q) (pb_A r) (pb_A s) = ∑ j ∈ range (nq+1), Um_A ty j (pu_A p) (pu_A q) (pu_A r) (pu_A s)*ZT_A j (zi_A (pv_A p) (if ty=0 then pv_A q else pv_A r)) (zi_A (if ty=0 then pv_A r else pv_A q) (pv_A s)) := by
    unfold IM Um_A; rw [U3_eq_A]; split_ifs <;> refine (I4_pr (kg0 hp) (pb_r_A h _ ‹_›) (pb_r_A h _ ‹_›) (pb_r_A h _ ‹_›) (pb_r_A h _ ‹_›) (add_pos (up _ ‹_›) (up _ ‹_›)) (add_pos (up _ ‹_›) (up _ ‹_›))).trans (sc fun j hj => ?_) <;> rw [ZT_eq_A hp h hj] <;> exact v _ ‹_›
  simp only [Ox_A, one_mul]
  --> ⊢ K p q = ∑ x ∈ range np_A, ∑ s ∈ range np_A, FP_A ty a b x s * IM KK ty (pb_A p) (pb_A q) (pb_A x) (pb_A s)
  rw [sparse2 (m:=nw_A g) (wl_A x) (wr_A x) (ws_A x) (iw_A x) (ie_A x) _ (fun w hw e he => have z := j1 w hw e he; ⟨z.1,z.2.1,z.2.2.1,z.2.2.2.1⟩) fun r hr s hs => (j2 r hr s hs).imp_right fun z => mul_eq_zero_of_left z _]
  --> ⊢ K p q = ∑ w ∈ range (nw_A g), ∑ e ∈ range (wl_A x w), F (wr_A x w e) (ws_A x w e) * IM KK ty (pb_A p) (pb_A q) (pb_A (wr_A x w e)) (pb_A (ws_A x w e))
  simp only [K, T, if_neg tri]
  by_cases par : (vp_A (pv_A p)+vp_A (pv_A q)+jp_A x)%2=1
  --> par : (vp_A (pv_A p) + vp_A (pv_A q) + jp_A x) % 2 = 1  ⊢ (long)
  · rw [if_pos par]; symm; refine sz fun w hw => sz fun e he => ?_
    --> w : ℕ;  hw : w < nw_A g;  e : ℕ;  he : e < wl_A x w
    --> ⊢ F (wr_A x w e) (ws_A x w e) * IM KK ty (pb_A p) (pb_A q) (pb_A (wr_A x w e)) (pb_A (ws_A x w e)) = 0
    obtain ⟨r1,s1,-,-,-,-,z⟩ := j1 w hw e he
    --> r1 : wr_A x w e < np_A;  s1 : ws_A x w e < np_A
    --> z : (vp_A (pv_A (wr_A x w e)) + vp_A (pv_A (ws_A x w e))) % 2 = jp_A x
    rw [I _ r1 _ s1, sz, mul_zero]; intro j hj; apply mul_eq_zero_of_right
    --> j : ℕ;  hj : j < nq + 1
    --> ⊢ ZT_A j (zi_A (pv_A p) (if ty = 0 then pv_A q else pv_A (wr_A x w e))) (zi_A (if ty = 0 then pv_A (wr_A x w e) else pv_A q) (pv_A (ws_A x w e))) = 0
    split_ifs <;> rw [ZT_eq_A hp h hj] <;> first | exact v _ ‹_› | exact ZI_zero (by clear * - z par; omega)
  --> par : ¬(vp_A (pv_A p) + vp_A (pv_A q) + jp_A x) % 2 = 1  ⊢ (long)
  simp only [if_neg par]; refine sc fun w hw => ?_
  --> w : ℕ;  hw : w < nw_A g
  --> ⊢ (if Uz_A ty (pu_A p) (pu_A q) (wu_A g w) (wv_A g w) = 0 then 0 else ∑ x_1 ∈ range (nq + 1), U (oi_A g (pu_A p) (pu_A q)) w x_1 * ∑ e ∈ range (wl_A x w), F (wr_A x w e) (ws_A x w e) * ZT_A x_1 (zi_A (pv_A p) (if ty = 0 then pv_A q else pv_A (wr_A x w e))) (zi_A (if ty = 0 then pv_A (wr_A x w e) else pv_A q) (pv_A (ws_A x w e)))) = …
  symm; rw [sc fun e he => by obtain ⟨r1,s1,-,-,c,d,-⟩ := j1 w hw e he; /-> e : ℕ;  he : e < wl_A x w;  r1 : wr_A x w e < np_A;  s1 : ws_A x w e < np_A;  c : pu_A (wr_A x w e) = wu_A g w;  d : pu_A (ws_A x w e) = wv_A g w  ⊢ F (wr_A x w e) (ws_A x w e) * IM KK ty (pb_A p) (pb_A q) (pb_A (wr_A x w e)) (pb_A (ws_A x w e)) = ?m.1103 e -/ rw [I _ r1 _ s1, c, d]]
  --> ⊢ ∑ i ∈ range (wl_A x w), F (wr_A x w i) (ws_A x w i) * ∑ j ∈ range (nq + 1), Um_A ty j (pu_A p) (pu_A q) (wu_A g w) (wv_A g w) * ZT_A j (zi_A (pv_A p) (if ty = 0 then pv_A q else pv_A (wr_A x w i))) (zi_A (if ty = 0 then pv_A (wr_A x w i) else pv_A q) (pv_A (ws_A x w i))) = if … then 0 else …
  by_cases z : Uz_A ty (pu_A p) (pu_A q) (wu_A g w) (wv_A g w)=0
  --> z : Uz_A ty (pu_A p) (pu_A q) (wu_A g w) (wv_A g w) = 0
  · have this (j) : Um_A ty j (pu_A p) (pu_A q) (wu_A g w) (wv_A g w)=0 := by unfold Uz_A at z; unfold Um_A; split_ifs at z ⊢ <;> simp [U3_eq_A, U2_zero z]
    simp [z, this]
  --> z : ¬Uz_A ty (pu_A p) (pu_A q) (wu_A g w) (wv_A g w) = 0
  obtain ⟨c,d⟩ := (j3 _ (u p p1) _ (u q q1) w hw).resolve_left z
  --> c : ou_A g (oi_A g (pu_A p) (pu_A q)) = pu_A p;  d : ov_A g (oi_A g (pu_A p) (pu_A q)) = pu_A q
  simp only [U, F, c, d, if_neg z, mul_sum]; rw [sum_comm]; exact sc fun _ _ => sc fun _ _ => mul_left_comm ..
def Fg_A (a p q : ℕ) : ℝ := if a<NS_A then (if q=P2_A a then if p=P1_A a then 1 else 0 else 0) else fO_A (a-NS_A) p q
lemma P_lt_A (h : Int_A.Facts) {a} (ha : a<NS_A) : P1_A a<n_A ∧ P2_A a<n_A := by
  obtain ⟨-,-,x,-,y,-⟩ := h.2.2.1; have := y a ha; unfold P1_A P2_A; /-> x : nA_A ≤ n_A;  y : ∀ a < NS_A, ga_A a < nA_A ∧ gp_A a < n_A ∧ gs_A a < 2 ∧ gi_A (P1_A a) (P2_A a) = a;  this : ga_A a < nA_A ∧ gp_A a < n_A ∧ gs_A a < 2 ∧ gi_A (P1_A a) (P2_A a) = a  ⊢ (if gs_A a = 0 then ga_A a else gp_A a) < n_A ∧ (if gs_A a = 0 then gp_A a else ga_A a) < n_A -/ split_ifs <;> omega
lemma Fg_s_A (h : Int_A.Facts) {a} (ha : a<NS_A) (y : ℕ → ℕ → ℝ) : ∑ p ∈ range n_A, ∑ q ∈ range n_A, Fg_A a p q*y p q = y (P1_A a) (P2_A a) := by
  simp [Fg_A, ha, P_lt_A h ha]
lemma Rd_sym_A (a b) : Rd_A a b = Rd_A b a := by simp only [Rd_A, max_comm, min_comm, eq_comm]
set_option maxHeartbeats 600000 in
lemma R_near_A (hp : Pot.Facts) (h : Int_A.Facts) : ∀ a<NG_A, ∀ b<NG_A, |(∫ y, KK y*(gem n_A (Fg_A a) orb_A y*gem n_A (Fg_A b) orb_A y))-Rd_A a b| ≤ ee_A a*ee_A b := by
  have ⟨_,_,⟨ng,_,an,_,G,_⟩,_,_,_,sp,_,gS,uc,J1,J2,_⟩ := h
  --> left✝⁷ : (∀ u < nu_A, 0 < ua_A u ∧ ut_A u < 17) ∧ (∀ v < nv_A, 0 < vb_A v) ∧ (∀ p < np_A, pu_A p < nu_A ∧ pv_A p < nv_A) ∧ ∀ P < n_A, lo_A P + ln_A P ≤ np_A
  --> left✝⁶ : ∀ a < nv_A, ∀ b < nv_A, z1_A (zi_A a b) = a ∧ z2_A (zi_A a b) = b ∨ z1_A (zi_A a b) = b ∧ z2_A (zi_A a b) = a
  --> ng : NG_A = NS_A + nO_A * nO_A;  left✝⁵ : nO_A ≤ n_A;  an : nA_A ≤ n_A
  --> left✝⁴ : ∀ i < nO_A, ∀ j < nO_A, gi_A i j < NS_A
  --> G : ∀ a < NS_A, ga_A a < nA_A ∧ gp_A a < n_A ∧ gs_A a < 2 ∧ gi_A (P1_A a) (P2_A a) = a
  --> right✝¹ : ∀ p < n_A, ∀ q < n_A, NS_A ≤ gi_A p q ∨ P1_A (gi_A p q) = p ∧ P2_A (gi_A p q) = q
  --> left✝³ : ∀ p < n_A, ∀ q < n_A, ∀ a < nA_A, ∀ b < nA_A, b < a ∨ ok4_A a b p q = 1 ∧ ok4_A a p b q = 1 ∧ ok4_A a p q b = 1
  --> left✝² : (∀ b < nblk_A, ∀ k < bs_A b, bm_A b k < NG_A ∧ gl_A (bm_A b k) = b ∧ gq_A (bm_A b k) = k) ∧ (∀ a < NG_A, gl_A a < nblk_A ∧ gq_A a < bs_A (gl_A a) ∧ bm_A (gl_A a) (gq_A a) = a) ∧ ∀ a < NG_A, ∀ b < NG_A, gl_A a = gl_A b ∨ XX_A a b = 0
  --> left✝¹ : ∀ b < nblk_A, (psd (bs_A b) fun i j => Rb_A b i j - if i = j then 1e-6 else 0) ∧ psd (bs_A b) fun i j => Rb_A b i j + ∑ e ∈ range (rn_A b i), Rb_A b i (rq_A b i e) * XR_A b j (rq_A b i e)
  --> sp : ∀ s < np_A, (∀ e < cn_A s, cq_A s e < n_A ∧ ci_A s (cq_A s e) = e) ∧ ∀ q < n_A, ci_A s q < cn_A s ∧ cq_A s (ci_A s q) = q ∨ Cd_A q s = 0
  --> left✝ : ∀ b < nblk_A, ∀ s < bs_A b, (∀ e < rn_A b s, rq_A b s e < bs_A b ∧ ri_A b s (rq_A b s e) = e) ∧ ∀ q < bs_A b, ri_A b s q < rn_A b s ∧ rq_A b s (ri_A b s q) = q ∨ Rb_A b s q = 0
  --> gS : ∀ p < n_A, ∀ q < n_A, NS_A ≤ gi_A p q ∨ gi_A q p < NS_A
  --> uc : ∀ t < 2, ∀ a < nA_A, ∀ b < nA_A, ucl_A t a b < 7 * t + 7 ∧ 7 * t ≤ ucl_A t a b
  --> J1 : ∀ t < 2, ∀ g < 7, grp_A (7 * t + g) t (nA_A * nA_A) 0 = 1;  J2 : grp_A 14 2 0 nO_A = 1
  --> right✝ : True
  have fp (k) {r s} (hr : r<np_A) (hs : s<np_A) : fP_A k s r = ∑ p ∈ range n_A, (∑ q ∈ range n_A, fO_A k p q*Cd_A q s)*Cd_A p r := by
    have S {s} (hs : s<np_A) (f : ℕ → ℝ) := sparse1 (cq_A s) (ci_A s) (fun q => f q*Cd_A q s) (sp s hs).1 fun q hq => ((sp s hs).2 q hq).imp_right (mul_eq_zero_of_right _)
    --> S : ∀ {s : ℕ}, s < np_A → ∀ (f : ℕ → ℝ), ∑ r ∈ range n_A, f r * Cd_A r s = ∑ w ∈ range (cn_A s), f (cq_A s w) * Cd_A (cq_A s w) s
    rw [S hr]; /-> ⊢ fP_A k s r = ∑ w ∈ range (cn_A r), (∑ q ∈ range n_A, fO_A k (cq_A r w) q * Cd_A q s) * Cd_A (cq_A r w) r -/ exact sc fun e _ => by rw [S hs]; /-> e : ℕ;  x✝ : e < cn_A r  ⊢ fH_A k (cq_A r e) s * Cd_A (cq_A r e) r = (∑ w ∈ range (cn_A s), fO_A k (cq_A r e) (cq_A s w) * Cd_A (cq_A s w) s) * Cd_A (cq_A r e) r -/ rfl
  have nr {x a b} (h : near_A x a b=1) : |x-Rd_A a b| ≤ ee_A a*ee_A b := by simpa [near_A] using h
  have ex (ty) {p q a b} (p1 : p<n_A) (q1 : q<n_A) (ha : a<n_A) (hb : b<n_A) : IM KK ty (orb_A p) (orb_A q) (orb_A a) (orb_A b) = ∑ r ∈ range np_A, ∑ s ∈ range np_A, Cd_A a r*Cd_A b s*IM KK ty (orb_A p) (orb_A q) (pb_A r) (pb_A s) := by
    simp only [IM_sym _ _ _ _ (orb_A p)]
    --> ⊢ IM KK ty (orb_A a) (orb_A b) (orb_A p) (orb_A q) = ∑ x ∈ range np_A, ∑ x_1 ∈ range np_A, Cd_A a x * Cd_A b x_1 * IM KK ty (pb_A x) (pb_A x_1) (orb_A p) (orb_A q)
    rw [orb_d_A h ha, orb_d_A h hb, (IM_bil (kg0 hp) ty (orb_r_A h p p1) (orb_r_A h q q1)).ex (pb_r_A h) (pb_r_A h)]; /-> ⊢ ∑ i ∈ range np_A, Cd_A a i * ∑ j ∈ range np_A, Cd_A b j * IM KK ty (pb_A i) (pb_A j) (orb_A p) (orb_A q) = … -/ simp only [mul_sum, mul_assoc]
  suffices H : ∀ a<NG_A, ∀ b<NG_A, (NS_A≤b ∨ a<NS_A ∧ ga_A a≤ga_A b) → |(∫ y, KK y*(gem n_A (Fg_A a) orb_A y*gem n_A (Fg_A b) orb_A y))-Rd_A a b| ≤ ee_A a*ee_A b by
    --> H : ∀ a < NG_A, ∀ b < NG_A, NS_A ≤ b ∨ a < NS_A ∧ ga_A a ≤ ga_A b → |(∫ (y : Config 2), KK y * (gem n_A (Fg_A a) orb_A y * gem n_A (Fg_A b) orb_A y)) - Rd_A a b| ≤ ee_A a * ee_A b
    intro a ha b hb; by_cases c : NS_A≤b ∨ a<NS_A ∧ ga_A a≤ga_A b
    --> a : ℕ;  ha : a < NG_A;  b : ℕ;  hb : b < NG_A;  c : NS_A ≤ b ∨ a < NS_A ∧ ga_A a ≤ ga_A b
    · exact H a ha b hb c
    --> a : ℕ;  ha : a < NG_A;  b : ℕ;  hb : b < NG_A;  c : ¬(NS_A ≤ b ∨ a < NS_A ∧ ga_A a ≤ ga_A b)
    · rw [Rd_sym_A, mul_comm]; simp only [mul_comm (gem n_A (Fg_A a) _ _)]; /-> ⊢ |(∫ (y : Config 2), KK y * (gem n_A (Fg_A b) orb_A y * gem n_A (Fg_A a) orb_A y)) - Rd_A b a| ≤ ee_A b * ee_A a -/ exact H b hb a ha (by omega)
  intro a ha b hb c
  --> a : ℕ;  ha : a < NG_A;  b : ℕ;  hb : b < NG_A;  c : NS_A ≤ b ∨ a < NS_A ∧ ga_A a ≤ ga_A b
  rw [gem_gem (orb_r_A h) (slow_ker (kg0 hp))]
  --> ⊢ |∑ p ∈ range n_A, ∑ q ∈ range n_A, Fg_A a p q * ∑ r ∈ range n_A, ∑ s ∈ range n_A, Fg_A b r s * I4 KK (orb_A p) (orb_A q) (orb_A r) (orb_A s) - Rd_A a b| ≤ ee_A a * ee_A b
  have fg (k) : Fg_A (NS_A+k) = fO_A k := by ext; /-> ⊢ Fg_A (NS_A + k) x✝¹ x✝ = fO_A k x✝¹ x✝ -/ simp [Fg_A]
  rcases le_or_gt NS_A b with l|l
  --> l : NS_A ≤ b
  · obtain ⟨k,rfl⟩ := Nat.exists_eq_add_of_le l
    --> k : ℕ;  hb : NS_A + k < NG_A;  c : NS_A ≤ NS_A + k ∨ a < NS_A ∧ ga_A a ≤ ga_A (NS_A + k)
    --> l : NS_A ≤ NS_A + k
    --> ⊢ |∑ p ∈ range n_A, ∑ q ∈ range n_A, Fg_A a p q * ∑ r ∈ range n_A, ∑ s ∈ range n_A, Fg_A (NS_A + k) r s * … - Rd_A a (NS_A + k)| ≤ ee_A a * ee_A (NS_A + k)
    have hk : k<nO_A*nO_A := by omega
    have ox (k b) {p q} (p1 : p<n_A) (q1 : q<n_A) : ∑ r ∈ range n_A, ∑ s ∈ range n_A, fO_A k r s*I4 KK (orb_A p) (orb_A q) (orb_A r) (orb_A s) = Ox_A 2 k b (orb_A p) (orb_A q) := by
      refine (sc fun r hr => sc fun s hs => congrArg _ (ex 2 p1 q1 hr hs)).trans ?_
      --> ⊢ ∑ i ∈ range n_A, ∑ i_1 ∈ range n_A, fO_A k i i_1 * ∑ r ∈ range np_A, ∑ s ∈ range np_A, Cd_A i r * Cd_A i_1 s * IM KK 2 (orb_A p) (orb_A q) (pb_A r) (pb_A s) = Ox_A 2 k b (orb_A p) (orb_A q)
      simp only [Ox_A, FP_A, if_true, one_mul, mul_sum, sum_comm (s:=range n_A) (t:=range np_A)]
      --> ⊢ ∑ x ∈ range np_A, ∑ y ∈ range np_A, ∑ x_1 ∈ range n_A, ∑ x_2 ∈ range n_A, fO_A k x_1 x_2 * (Cd_A x_1 x * Cd_A x_2 y * IM KK 2 (orb_A p) (orb_A q) (pb_A x) (pb_A y)) = ∑ x ∈ range np_A, ∑ x_1 ∈ range np_A, fP_A k x_1 x * IM KK 2 (orb_A p) (orb_A q) (pb_A x) (pb_A x_1)
      refine sc fun _ hr => sc fun _ hs => ?_; simp only [fp k hr hs, sum_mul]; /-> hr : x✝¹ < np_A;  hs : x✝ < np_A  ⊢ ∑ x ∈ range n_A, ∑ x_1 ∈ range n_A, fO_A k x x_1 * (Cd_A x x✝¹ * Cd_A x_1 x✝ * IM KK 2 (orb_A p) (orb_A q) (pb_A x✝¹) (pb_A x✝)) = ∑ x ∈ range n_A, ∑ i ∈ range n_A, fO_A k x i * Cd_A i x✝ * Cd_A x x✝¹ * IM KK 2 (orb_A p) (orb_A q) (pb_A x✝¹) (pb_A x✝) -/ exact sc fun _ _ => sc fun _ _ => by ring
    obtain ⟨O,e,j1,j2⟩ : ∃ O : ℕ → ℕ → ℝ, (∀ p<n_A, ∀ q<n_A, ∑ r ∈ range n_A, ∑ s ∈ range n_A, fO_A k r s*I4 KK (orb_A p) (orb_A q) (orb_A r) (orb_A s) = O p q) ∧ (∀ c<NS_A, near_A (O (P1_A c) (P2_A c)) c (NS_A+k)=1) ∧ ∀ m<nO_A*nO_A, near_A (∑ p ∈ range n_A, ∑ q ∈ range n_A, fO_A m p q*O p q) (NS_A+m) (NS_A+k)=1 := by
      have i := Nat.div_lt_of_lt_mul hk; have j := Nat.mod_lt k (Nat.pos_of_lt_mul_left hk)
      --> i : k / nO_A < nO_A;  j : k % nO_A < nO_A
      rcases (grp_ok_A J2).2 _ i _ j with lt|J
      --> lt : k / nO_A < k % nO_A
      · have J := ((grp_ok_A J2).2 _ j _ i).resolve_left lt.not_gt
        --> J : job_A 14 (k % nO_A * nO_A + k / nO_A) 2 (k % nO_A * nO_A + k / nO_A) (k / nO_A * nO_A + k % nO_A) = 1
        rw [Nat.div_add_mod'] at J
        --> J : job_A 14 (k % nO_A * nO_A + k / nO_A) 2 (k % nO_A * nO_A + k / nO_A) k = 1
        obtain ⟨O,o,J,-⟩ := job_ok_A hp h J; have J := J.resolve_left (by simp) 1 (by simp)
        --> O : ℕ → ℕ → ℝ
        --> o : ∀ P < n_A, ∀ Q < n_A, O P Q = Ox_A 2 (k % nO_A * nO_A + k / nO_A) k (orb_A P) (orb_A Q)
        --> J✝ : 2 ≠ 2 ∨ ∀ e < 2, (∀ c < NS_A, near_A (if e = 0 then O (P1_A c) (P2_A c) else O (P2_A c) (P1_A c)) c (NS_A + if e = 0 then k % nO_A * nO_A + k / nO_A else k) = 1) ∧ ∀ k_1 < nO_A * nO_A, near_A (∑ p ∈ range n_A, ∑ q ∈ range n_A, fO_A k_1 p q * if e = 0 then O p q else O q p) (NS_A + k_1) (NS_A + if e = 0 then k % nO_A * nO_A + k / nO_A else k) = 1
        --> J : (∀ c < NS_A, near_A (if 1 = 0 then O (P1_A c) (P2_A c) else O (P2_A c) (P1_A c)) c (NS_A + if 1 = 0 then k % nO_A * nO_A + k / nO_A else k) = 1) ∧ ∀ k_1 < nO_A * nO_A, near_A (∑ p ∈ range n_A, ∑ q ∈ range n_A, fO_A k_1 p q * if 1 = 0 then O p q else O q p) (NS_A + k_1) (NS_A + if 1 = 0 then k % nO_A * nO_A + k / nO_A else k) = 1
        simp only [one_ne_zero, if_false] at J
        --> J : (∀ c < NS_A, near_A (O (P2_A c) (P1_A c)) c (NS_A + k) = 1) ∧ ∀ k_1 < nO_A * nO_A, near_A (∑ x ∈ range n_A, ∑ x_1 ∈ range n_A, fO_A k_1 x x_1 * O x_1 x) (NS_A + k_1) (NS_A + k) = 1
        refine ⟨fun p q => O q p, fun p p1 q q1 => ?_, J⟩
        --> p : ℕ;  p1 : p < n_A;  q : ℕ;  q1 : q < n_A  ⊢ … = (fun p q => O q p) p q
        simp only [o q q1 p p1, ← ox _ _ q1 p1]; rw [sum_comm]; refine sc fun r hr => sc fun s hs => ?_
        --> r : ℕ;  hr : r < n_A;  s : ℕ;  hs : s < n_A
        --> ⊢ fO_A k s r * I4 KK (orb_A p) (orb_A q) (orb_A s) (orb_A r) = fO_A (k % nO_A * nO_A + k / nO_A) r s * I4 KK (orb_A q) (orb_A p) (orb_A r) (orb_A s)
        rw [I4_sw, fO_A, fO_A, Nat.mul_add_mod_of_lt i, add_comm (_*_), Nat.add_mul_div_right _ _ (Nat.pos_of_lt_mul_left hk), Nat.div_eq_of_lt i, zero_add, Xs_sw_A]
        --> ⊢ (if gi_A s r < NS_A then 0 else Xs_A r s (k % nO_A) (k / nO_A)) * … = (if gi_A r s < NS_A then 0 else Xs_A r s (k % nO_A) (k / nO_A)) * I4 KK (orb_A q) (orb_A p) (orb_A r) (orb_A s)
        have u := gS r hr s hs; have v := gS s hs r hr; clear * - u v; congr 1; /-> u : NS_A ≤ gi_A r s ∨ gi_A s r < NS_A;  v : NS_A ≤ gi_A s r ∨ gi_A r s < NS_A  ⊢ … = if gi_A r s < NS_A then 0 else Xs_A r s (k % nO_A) (k / nO_A) -/ split_ifs <;> first | omega | rfl
      --> J : job_A 14 (k / nO_A * nO_A + k % nO_A) 2 (k / nO_A * nO_A + k % nO_A) (k % nO_A * nO_A + k / nO_A) = 1
      · rw [Nat.div_add_mod'] at J
        --> J : job_A 14 k 2 k (k % nO_A * nO_A + k / nO_A) = 1
        obtain ⟨O,o,J,-⟩ := job_ok_A hp h J; have J := J.resolve_left (by simp) 0 (by simp)
        --> O : ℕ → ℕ → ℝ
        --> o : ∀ P < n_A, ∀ Q < n_A, O P Q = Ox_A 2 k (k % nO_A * nO_A + k / nO_A) (orb_A P) (orb_A Q)
        --> J✝ : 2 ≠ 2 ∨ ∀ e < 2, (∀ c < NS_A, near_A (if e = 0 then O (P1_A c) (P2_A c) else O (P2_A c) (P1_A c)) c (NS_A + if e = 0 then k else k % nO_A * nO_A + k / nO_A) = 1) ∧ ∀ k_1 < nO_A * nO_A, near_A (∑ p ∈ range n_A, ∑ q ∈ range n_A, fO_A k_1 p q * if e = 0 then O p q else O q p) (NS_A + k_1) (NS_A + if e = 0 then k else k % nO_A * nO_A + k / nO_A) = 1
        --> J : (∀ c < NS_A, near_A (if 0 = 0 then O (P1_A c) (P2_A c) else O (P2_A c) (P1_A c)) c (NS_A + if 0 = 0 then k else k % nO_A * nO_A + k / nO_A) = 1) ∧ ∀ k_1 < nO_A * nO_A, near_A (∑ p ∈ range n_A, ∑ q ∈ range n_A, fO_A k_1 p q * if 0 = 0 then O p q else O q p) (NS_A + k_1) (NS_A + if 0 = 0 then k else k % nO_A * nO_A + k / nO_A) = 1
        simp only [if_true] at J
        --> J : (∀ c < NS_A, near_A (O (P1_A c) (P2_A c)) c (NS_A + k) = 1) ∧ ∀ k_1 < nO_A * nO_A, near_A (∑ x ∈ range n_A, ∑ x_1 ∈ range n_A, fO_A k_1 x x_1 * O x x_1) (NS_A + k_1) (NS_A + k) = 1
        exact ⟨O, fun p p1 q q1 => by rw [o p p1 q q1, ox _ _ p1 q1], J⟩
    rw [fg, sc fun p p1 => sc fun q q1 => congrArg _ (e p p1 q q1)]
    --> ⊢ |∑ i ∈ range n_A, ∑ i_1 ∈ range n_A, Fg_A a i i_1 * O i i_1 - Rd_A a (NS_A + k)| ≤ ee_A a * ee_A (NS_A + k)
    rcases le_or_gt NS_A a with l|l
    --> l : NS_A ≤ a
    · obtain ⟨m,rfl⟩ := Nat.exists_eq_add_of_le l; rw [fg]; /-> m : ℕ;  ha : NS_A + m < NG_A;  c : NS_A ≤ NS_A + k ∨ NS_A + m < NS_A ∧ ga_A (NS_A + m) ≤ ga_A (NS_A + k);  l : NS_A ≤ NS_A + m  ⊢ |∑ i ∈ range n_A, ∑ i_1 ∈ range n_A, fO_A m i i_1 * O i i_1 - Rd_A (NS_A + m) (NS_A + k)| ≤ ee_A (NS_A + m) * ee_A (NS_A + k) -/ exact nr (j2 m (by omega))
    --> l : a < NS_A
    · rw [Fg_s_A h l]; /-> ⊢ |O (P1_A a) (P2_A a) - Rd_A a (NS_A + k)| ≤ ee_A a * ee_A (NS_A + k) -/ exact nr (j1 a l)
  --> l : b < NS_A
  obtain ⟨la,le⟩ := c.resolve_left (by omega)
  --> la : a < NS_A;  le : ga_A a ≤ ga_A b
  obtain ⟨a1,a2,a3,-⟩ := G a la; obtain ⟨b1,b2,b3,-⟩ := G b l
  --> a1 : ga_A a < nA_A;  a2 : gp_A a < n_A;  a3 : gs_A a < 2;  b1 : ga_A b < nA_A;  b2 : gp_A b < n_A
  --> b3 : gs_A b < 2
  have u := uc ((gs_A a+gs_A b)%2) (by omega) _ b1 _ a1
  --> u : ucl_A ((gs_A a + gs_A b) % 2) (ga_A b) (ga_A a) < 7 * ((gs_A a + gs_A b) % 2) + 7 ∧ 7 * ((gs_A a + gs_A b) % 2) ≤ ucl_A ((gs_A a + gs_A b) % 2) (ga_A b) (ga_A a)
  have j := (grp_ok_A (J1 ((gs_A a+gs_A b)%2) (by omega) (ucl_A ((gs_A a+gs_A b)%2) (ga_A b) (ga_A a)-7*((gs_A a+gs_A b)%2)) (by omega))).1 (ga_A a+nA_A*ga_A b) (by clear * - a1 b1; /-> ⊢ ga_A a + nA_A * ga_A b < nA_A * nA_A -/ nlinarith)
  rw [Nat.add_mul_mod_self_left, Nat.mod_eq_of_lt a1, Nat.add_mul_div_left _ _ (by omega), Nat.div_eq_of_lt a1, zero_add] at j
  --> j : ucl_A ((gs_A a + gs_A b) % 2) (ga_A b) (ga_A a) ≠ 7 * ((gs_A a + gs_A b) % 2) + (ucl_A ((gs_A a + gs_A b) % 2) (ga_A b) (ga_A a) - 7 * ((gs_A a + gs_A b) % 2)) ∨ ga_A b < ga_A a ∨ job_A (7 * ((gs_A a + gs_A b) % 2) + (ucl_A ((gs_A a + gs_A b) % 2) (ga_A b) (ga_A a) - 7 * ((gs_A a + gs_A b) % 2))) (nO_A * nO_A + 2 * (ga_A a + nA_A * ga_A b) + (gs_A a + gs_A b) % 2) ((gs_A a + gs_A b) % 2) (ga_A b) (ga_A a) = 1
  obtain ⟨O,o,-,j⟩ := job_ok_A hp h ((j.resolve_left (by omega)).resolve_left (by omega))
  --> O : ℕ → ℕ → ℝ
  --> o : ∀ P < n_A, ∀ Q < n_A, O P Q = Ox_A ((gs_A a + gs_A b) % 2) (ga_A b) (ga_A a) (orb_A P) (orb_A Q)
  --> j : ∀ c < NS_A, ga_A c ≠ ga_A a ∨ ∀ d < NS_A, ga_A d ≠ ga_A b ∨ (gs_A c + gs_A d) % 2 ≠ (gs_A a + gs_A b) % 2 ∨ near_A (O (gp_A c) (gp_A d)) c d = 1
  have j := nr ((((j a la).resolve_left (by simp) b l).resolve_left (by simp)).resolve_left (by simp))
  --> j : |O (gp_A a) (gp_A b) - Rd_A a b| ≤ ee_A a * ee_A b
  simp only [o _ a2 _ b2, Ox_A, FP_A, if_neg (show (gs_A a+gs_A b)%2≠2 by omega), one_mul] at j
  --> j : |∑ x ∈ range np_A, ∑ x_1 ∈ range np_A, Cd_A (ga_A b) x * Cd_A (ga_A a) x_1 * IM KK ((gs_A a + gs_A b) % 2) (orb_A (gp_A a)) (orb_A (gp_A b)) (pb_A x) (pb_A x_1) - Rd_A a b| ≤ ee_A a * ee_A b
  rw [← ex _ a2 b2 (by omega) (by omega)] at j
  --> j : |IM KK ((gs_A a + gs_A b) % 2) (orb_A (gp_A a)) (orb_A (gp_A b)) (orb_A (ga_A b)) (orb_A (ga_A a)) - Rd_A a b| ≤ ee_A a * ee_A b
  rw [Fg_s_A h la, Fg_s_A h l]; convert j using 3; clear * - a3 b3
  --> ⊢ I4 KK (orb_A (P1_A a)) (orb_A (P2_A a)) (orb_A (P1_A b)) (orb_A (P2_A b)) = IM KK ((gs_A a + gs_A b) % 2) (orb_A (gp_A a)) (orb_A (gp_A b)) (orb_A (ga_A b)) (orb_A (ga_A a))
  unfold P1_A P2_A IM; /-> ⊢ I4 KK (orb_A (if gs_A a = 0 then ga_A a else gp_A a)) (orb_A (if gs_A a = 0 then gp_A a else ga_A a)) (orb_A (if gs_A b = 0 then ga_A b else gp_A b)) (orb_A (if gs_A b = 0 then gp_A b else ga_A b)) = if (gs_A a + gs_A b) % 2 = 0 then I4 KK (orb_A (gp_A a)) (orb_A (ga_A b)) (orb_A (gp_A b)) (orb_A (ga_A a)) else I4 KK (orb_A (gp_A a)) (orb_A (gp_A b)) (orb_A (ga_A b)) (orb_A (ga_A a)) -/ interval_cases gs_A a <;> interval_cases gs_A b <;> norm_num <;> first | (rw [I4_sw]; exact I4_24 ..) | exact I4_24 ..
set_option maxHeartbeats 300000 in
lemma X_quad_A (hc : Cer_A.Facts) (h : Int_A.Facts) (y : ℕ → ℕ → ℝ) :
    T4 n_A (fun p q r s => Xs_A p q r s*(y p q*y r s)) = quad NG_A XX_A fun a => ∑ p ∈ range n_A, ∑ q ∈ range n_A, Fg_A a p q*y p q := by
  have ⟨_,_,⟨ng,on',_,oo,G,G'⟩,ok0,_,_,_,_,gS,_⟩ := h
  --> left✝⁶ : (∀ u < nu_A, 0 < ua_A u ∧ ut_A u < 17) ∧ (∀ v < nv_A, 0 < vb_A v) ∧ (∀ p < np_A, pu_A p < nu_A ∧ pv_A p < nv_A) ∧ ∀ P < n_A, lo_A P + ln_A P ≤ np_A
  --> left✝⁵ : ∀ a < nv_A, ∀ b < nv_A, z1_A (zi_A a b) = a ∧ z2_A (zi_A a b) = b ∨ z1_A (zi_A a b) = b ∧ z2_A (zi_A a b) = a
  --> ng : NG_A = NS_A + nO_A * nO_A;  on' : nO_A ≤ n_A;  left✝⁴ : nA_A ≤ n_A
  --> oo : ∀ i < nO_A, ∀ j < nO_A, gi_A i j < NS_A
  --> G : ∀ a < NS_A, ga_A a < nA_A ∧ gp_A a < n_A ∧ gs_A a < 2 ∧ gi_A (P1_A a) (P2_A a) = a
  --> G' : ∀ p < n_A, ∀ q < n_A, NS_A ≤ gi_A p q ∨ P1_A (gi_A p q) = p ∧ P2_A (gi_A p q) = q
  --> ok0 : ∀ p < n_A, ∀ q < n_A, ∀ a < nA_A, ∀ b < nA_A, b < a ∨ ok4_A a b p q = 1 ∧ ok4_A a p b q = 1 ∧ ok4_A a p q b = 1
  --> left✝³ : (∀ b < nblk_A, ∀ k < bs_A b, bm_A b k < NG_A ∧ gl_A (bm_A b k) = b ∧ gq_A (bm_A b k) = k) ∧ (∀ a < NG_A, gl_A a < nblk_A ∧ gq_A a < bs_A (gl_A a) ∧ bm_A (gl_A a) (gq_A a) = a) ∧ ∀ a < NG_A, ∀ b < NG_A, gl_A a = gl_A b ∨ XX_A a b = 0
  --> left✝² : ∀ b < nblk_A, (psd (bs_A b) fun i j => Rb_A b i j - if i = j then 1e-6 else 0) ∧ psd (bs_A b) fun i j => Rb_A b i j + ∑ e ∈ range (rn_A b i), Rb_A b i (rq_A b i e) * XR_A b j (rq_A b i e)
  --> left✝¹ : ∀ s < np_A, (∀ e < cn_A s, cq_A s e < n_A ∧ ci_A s (cq_A s e) = e) ∧ ∀ q < n_A, ci_A s q < cn_A s ∧ cq_A s (ci_A s q) = q ∨ Cd_A q s = 0
  --> left✝ : ∀ b < nblk_A, ∀ s < bs_A b, (∀ e < rn_A b s, rq_A b s e < bs_A b ∧ ri_A b s (rq_A b s e) = e) ∧ ∀ q < bs_A b, ri_A b s q < rn_A b s ∧ rq_A b s (ri_A b s q) = q ∨ Rb_A b s q = 0
  --> gS : ∀ p < n_A, ∀ q < n_A, NS_A ≤ gi_A p q ∨ gi_A q p < NS_A
  --> right✝ : (∀ t < 2, ∀ a < nA_A, ∀ b < nA_A, ucl_A t a b < 7 * t + 7 ∧ 7 * t ≤ ucl_A t a b) ∧ (∀ t < 2, ∀ g < 7, grp_A (7 * t + g) t (nA_A * nA_A) 0 = 1) ∧ grp_A 14 2 0 nO_A = 1 ∧ True
  have gs' {p q} (hp : p<n_A) (hq : q<n_A) : gi_A p q<NS_A ↔ gi_A q p<NS_A := by have := gS p hp q hq; have := gS q hq p hp; /-> this✝ : NS_A ≤ gi_A p q ∨ gi_A q p < NS_A;  this : NS_A ≤ gi_A q p ∨ gi_A p q < NS_A -/ omega
  have o1 (p q r s) : ok4_A p q r s = ok4_A r s p q := by unfold ok4_A; rw [Xs_sym_A]; /-> ⊢ (if gi_A p q < NS_A ∧ gi_A r s < NS_A ∨ p < nO_A ∧ q < nO_A ∨ r < nO_A ∧ s < nO_A ∨ Xs_A r s p q = 0 then 1 else 0) = if gi_A r s < NS_A ∧ gi_A p q < NS_A ∨ r < nO_A ∧ s < nO_A ∨ p < nO_A ∧ q < nO_A ∨ Xs_A r s p q = 0 then 1 else 0 -/ exact if_congr (by clear * -; tauto) rfl rfl
  have o2 {p q r s} (hp : p<n_A) (hq : q<n_A) (hr : r<n_A) (hs : s<n_A) : ok4_A p q r s = ok4_A q p s r := by unfold ok4_A; rw [Xs_sw_A]; /-> ⊢ (if gi_A p q < NS_A ∧ gi_A r s < NS_A ∨ p < nO_A ∧ q < nO_A ∨ r < nO_A ∧ s < nO_A ∨ Xs_A q p s r = 0 then 1 else 0) = if gi_A q p < NS_A ∧ gi_A s r < NS_A ∨ q < nO_A ∧ p < nO_A ∨ s < nO_A ∧ r < nO_A ∨ Xs_A q p s r = 0 then 1 else 0 -/ exact if_congr (by rw [gs' hp hq, gs' hr hs]; clear * -; tauto) rfl rfl
  have ok (p) (hp : p<n_A) (q) (hq : q<n_A) (a) (ha : a<nA_A) (b) (hb : b<nA_A) : ok4_A a b p q=1 ∧ ok4_A a p b q=1 ∧ ok4_A a p q b=1 ∧ ok4_A p a b q=1 ∧ ok4_A p a q b=1 ∧ ok4_A p q a b=1 := by
    have A := ha.trans_le h.2.2.1.2.2.1; have B := hb.trans_le h.2.2.1.2.2.1
    --> A : a < n_A;  B : b < n_A
    rw [o2 hp A B hq, o2 hp A hq B, o1 p q]
    --> ⊢ ok4_A a b p q = 1 ∧ ok4_A a p b q = 1 ∧ ok4_A a p q b = 1 ∧ ok4_A a p q b = 1 ∧ ok4_A a p b q = 1 ∧ ok4_A a b p q = 1
    rcases ok0 p hp q hq a ha b hb with l|⟨x,y,z⟩
    --> l : b < a
    · obtain ⟨x,y,z⟩ := (ok0 q hq p hp b hb a ha).resolve_left l.not_gt
      --> x : ok4_A b a q p = 1;  y : ok4_A b q a p = 1;  z : ok4_A b q p a = 1
      rw [o2 B A hq hp] at x; rw [o1] at y z; rw [o2 hp A B hq] at z; /-> x : ok4_A a b p q = 1;  y : ok4_A a p b q = 1;  z : ok4_A a p q b = 1 -/ exact ⟨x,y,z,z,y,x⟩
    --> x : ok4_A a b p q = 1;  y : ok4_A a p b q = 1;  z : ok4_A a p q b = 1
    · exact ⟨x,y,z,z,y,x⟩
  have S (f : ℕ → ℕ → ℝ) : ∑ p ∈ range n_A, ∑ q ∈ range n_A, (if gi_A p q<NS_A then f p q else 0) = ∑ a ∈ range NS_A, f (P1_A a) (P2_A a) := by
    rw [sparse2 (m:=NS_A) (fun _ => 1) (fun a _ => P1_A a) (fun a _ => P2_A a) gi_A (fun _ _ => 0) _ (fun a ha e he => ⟨(P_lt_A h ha).1, (P_lt_A h ha).2, (G a ha).2.2.2, by omega⟩)]
    --> ⊢ (∑ w ∈ range NS_A, ∑ e ∈ range 1, if gi_A (P1_A w) (P2_A w) < NS_A then f (P1_A w) (P2_A w) else 0) = …
    · exact sc fun a ha => by simp [(G a ha).2.2.2, ha]
    --> ⊢ ∀ r < n_A, ∀ s < n_A, gi_A r s < NS_A ∧ 0 < 1 ∧ P1_A (gi_A r s) = r ∧ P2_A (gi_A r s) = s ∨ (if gi_A r s < NS_A then f r s else 0) = 0
    · intro p hp q hq; have := G' p hp q hq; split_ifs; left; omega; /-> p : ℕ;  hp : p < n_A;  q : ℕ;  hq : q < n_A;  this : NS_A ≤ gi_A p q ∨ P1_A (gi_A p q) = p ∧ P2_A (gi_A p q) = q;  h✝ : ¬gi_A p q < NS_A  ⊢ gi_A p q < NS_A ∧ 0 < 1 ∧ P1_A (gi_A p q) = p ∧ P2_A (gi_A p q) = q ∨ 0 = 0 -/ simp
  let B := fun p q r s => if p<nO_A then if q<nO_A then y p q*((if gi_A r s<NS_A then 0 else Xs_A r s p q)*y r s) else 0 else 0
  have e : T4 n_A (fun p q r s => Xs_A p q r s*(y p q*y r s)) = T4 n_A fun p q r s => (if gi_A p q<NS_A then if gi_A r s<NS_A then y p q*Xs_A p q r s*y r s else 0 else 0)+B p q r s+B r s p q := by
    refine sc fun p hp => sc fun q hq => sc fun r hr => sc fun s hs => ?_
    --> p : ℕ;  hp : p < n_A;  q : ℕ;  hq : q < n_A;  r : ℕ;  hr : r < n_A;  s : ℕ;  hs : s < n_A
    --> ⊢ (fun p q r s => Xs_A p q r s * (y p q * y r s)) p q r s = (fun p q r s => …) p q r s
    simp only [B, Xs_sym_A r s]
    --> ⊢ Xs_A p q r s * (y p q * y r s) = (… + if p < nO_A then if q < nO_A then y p q * ((if gi_A r s < NS_A then 0 else Xs_A p q r s) * y r s) else 0 else 0) + if r < nO_A then if s < nO_A then y r s * ((if gi_A p q < NS_A then 0 else Xs_A p q r s) * y p q) else 0 else 0
    by_cases z : Xs_A p q r s=0; /-> z : Xs_A p q r s = 0 -/ simp [z]
    --> z : ¬Xs_A p q r s = 0
    have z1 := @Xs_zero_A hc p q r s; have z2 := @Xs_zero_A hc q p s r; have z3 := @Xs_zero_A hc r s p q; have z4 := @Xs_zero_A hc s r q p
    --> z1 : nA_A ≤ q → nA_A ≤ r → nA_A ≤ s → Xs_A p q r s = 0
    --> z2 : nA_A ≤ p → nA_A ≤ s → nA_A ≤ r → Xs_A q p s r = 0
    --> z3 : nA_A ≤ s → nA_A ≤ p → nA_A ≤ q → Xs_A r s p q = 0
    --> z4 : nA_A ≤ r → nA_A ≤ q → nA_A ≤ p → Xs_A s r q p = 0
    rw [Xs_sw_A] at z2 z4; rw [Xs_sym_A] at z3 z4; simp only [z, imp_false] at z1 z2 z3 z4
    --> z1 : nA_A ≤ q → nA_A ≤ r → ¬nA_A ≤ s;  z2 : nA_A ≤ p → nA_A ≤ s → ¬nA_A ≤ r
    --> z3 : nA_A ≤ s → nA_A ≤ p → ¬nA_A ≤ q;  z4 : nA_A ≤ r → nA_A ≤ q → ¬nA_A ≤ p
    have : ok4_A p q r s=1 := by
      obtain ⟨a,b⟩|⟨a,b⟩|⟨a,b⟩|⟨a,b⟩|⟨a,b⟩|⟨a,b⟩ : p<nA_A∧q<nA_A ∨ p<nA_A∧r<nA_A ∨ p<nA_A∧s<nA_A ∨ q<nA_A∧r<nA_A ∨ q<nA_A∧s<nA_A ∨ r<nA_A∧s<nA_A := by omega
      exacts [(ok r hr s hs _ a _ b).1, (ok q hq s hs _ a _ b).2.1, (ok q hq r hr _ a _ b).2.2.1, (ok p hp s hs _ a _ b).2.2.2.1, (ok p hp r hr _ a _ b).2.2.2.2.1, (ok p hp q hq _ a _ b).2.2.2.2.2]
    have o1 := fun a b => oo p a q b; have o2 := fun a b => oo r a s b
    --> o1 : p < nO_A → q < nO_A → gi_A p q < NS_A;  o2 : r < nO_A → s < nO_A → gi_A r s < NS_A
    unfold ok4_A at this; clear * - this o1 o2 z; /-> this : (if gi_A p q < NS_A ∧ gi_A r s < NS_A ∨ p < nO_A ∧ q < nO_A ∨ r < nO_A ∧ s < nO_A ∨ Xs_A p q r s = 0 then 1 else 0) = 1 -/ grind
  rw [e, T4add, T4add, ← T4t _ B, add_assoc, ← two_mul]
  --> ⊢ (T4 n_A fun p q r s => if gi_A p q < NS_A then if gi_A r s < NS_A then y p q * Xs_A p q r s * y r s else 0 else 0) + 2 * T4 n_A B = …
  simp only [T4, B, sum_ite_irrel, sum_const_zero, S, sum_ext on']
  --> ⊢ ∑ a ∈ range NS_A, ∑ a_1 ∈ range NS_A, y (P1_A a) (P2_A a) * Xs_A (P1_A a) (P2_A a) (P1_A a_1) (P2_A a_1) * y (P1_A a_1) (P2_A a_1) + 2 * ∑ i ∈ range nO_A, ∑ i_1 ∈ range nO_A, ∑ x ∈ range n_A, ∑ x_1 ∈ range n_A, y i i_1 * ((if gi_A x x_1 < NS_A then 0 else Xs_A x x_1 i i_1) * y x x_1) = …
  rw [quad, ng, sum_range_add]; congr 1
  --> ⊢ … = ∑ x ∈ range NS_A, ∑ j ∈ range (NS_A + nO_A * nO_A), (∑ p ∈ range n_A, ∑ q ∈ range n_A, Fg_A x p q * y p q) * XX_A x j * ∑ p ∈ range n_A, ∑ q ∈ range n_A, Fg_A j p q * y p q
  · refine sc fun a ha => ?_
    --> a : ℕ;  ha : a < NS_A
    --> ⊢ … = ∑ j ∈ range (NS_A + nO_A * nO_A), (∑ p ∈ range n_A, ∑ q ∈ range n_A, Fg_A a p q * y p q) * XX_A a j * …
    rw [sum_range_add, sz (n:=nO_A*nO_A) fun k _ => by simp [XX_A, ha], add_zero]
    --> ⊢ … = ∑ x ∈ range NS_A, … * XX_A a x * ∑ p ∈ range n_A, ∑ q ∈ range n_A, Fg_A x p q * y p q
    exact sc fun b hb => by simp only [Fg_s_A h ha, Fg_s_A h hb, XX_A, if_pos ha, if_pos hb]
  --> ⊢ … = ∑ x ∈ range (nO_A * nO_A), ∑ j ∈ range (NS_A + nO_A * nO_A), (∑ p ∈ range n_A, ∑ q ∈ range n_A, Fg_A (NS_A + x) p q * y p q) * XX_A (NS_A + x) j * ∑ p ∈ range n_A, ∑ q ∈ range n_A, Fg_A j p q * y p q
  · rw [← sum_range_div_mod, mul_sum]; refine sc fun k hk => ?_
    --> k : ℕ;  hk : k < nO_A * nO_A
    --> ⊢ 2 * ∑ x ∈ range n_A, ∑ x_1 ∈ range n_A, y (k / nO_A) (k % nO_A) * ((if gi_A x x_1 < NS_A then 0 else Xs_A x x_1 (k / nO_A) (k % nO_A)) * y x x_1) = ∑ j ∈ range (NS_A + nO_A * nO_A), (∑ p ∈ range n_A, ∑ q ∈ range n_A, Fg_A (NS_A + k) p q * y p q) * XX_A (NS_A + k) j * …
    have i := Nat.div_lt_of_lt_mul hk; have j := Nat.mod_lt k (Nat.pos_of_lt_mul_left hk)
    --> i : k / nO_A < nO_A;  j : k % nO_A < nO_A
    have g := oo _ i _ j
    --> g : gi_A (k / nO_A) (k % nO_A) < NS_A
    obtain ⟨u,v⟩ := (G' _ (i.trans_le on') _ (j.trans_le on')).resolve_left (by omega)
    --> u : P1_A (gi_A (k / nO_A) (k % nO_A)) = k / nO_A;  v : P2_A (gi_A (k / nO_A) (k % nO_A)) = k % nO_A
    have l : ¬NS_A+k<NS_A := by omega
    simp only [XX_A, Nat.cast_ite, Nat.cast_ofNat, Nat.cast_zero, if_neg l, Nat.add_sub_cancel_left, mul_ite, ite_mul, mul_zero, zero_mul, sum_ite_eq', mem_range, if_pos (g.trans_le (Nat.le_add_right ..)), Fg_s_A h g, u, v]
    --> ⊢ (2 * ∑ x ∈ range n_A, ∑ x_1 ∈ range n_A, if gi_A x x_1 < NS_A then 0 else y (k / nO_A) (k % nO_A) * (Xs_A x x_1 (k / nO_A) (k % nO_A) * y x x_1)) = … * 2 * y (k / nO_A) (k % nO_A)
    simp only [Fg_A, if_neg l, Nat.add_sub_cancel_left, fO_A, ← mul_sum, ite_mul, zero_mul, ← mul_ite_zero]; simp only [mul_sum, mul_ite, mul_zero, sum_mul, ite_mul, zero_mul]; /-> ⊢ (∑ x ∈ range n_A, ∑ x_1 ∈ range n_A, if gi_A x x_1 < NS_A then 0 else 2 * (y (k / nO_A) (k % nO_A) * …)) = ∑ x ∈ range n_A, ∑ x_1 ∈ range n_A, if gi_A x x_1 < NS_A then 0 else Xs_A x x_1 (k / nO_A) (k % nO_A) * y x x_1 * 2 * y (k / nO_A) (k % nO_A) -/ exact sc fun _ _ => sc fun _ _ => by split_ifs <;> ring
lemma pair_A (hp : Pot.Facts) (hc : Cer_A.Facts) (h : Int_A.Facts) (u : Config 2 → ℝ) (hu : Test u) :
    0 ≤ (∫ y, (1/‖y 0-y 1‖+0.000001)*u y^2) + T4 n_A fun p q r s => Xs_A p q r s*((∫ y, orb_A p (y 0)*orb_A q (y 1)*u y)*∫ y, orb_A r (y 0)*orb_A s (y 1)*u y) := by
  rw [X_quad_A hc h fun p q => ∫ y, orb_A p (y 0)*orb_A q (y 1)*u y]
  --> ⊢ 0 ≤ … + quad NG_A XX_A fun a => ∑ p ∈ range n_A, ∑ q ∈ range n_A, Fg_A a p q * ∫ (y : Config 2), orb_A p (y 0) * orb_A q (y 1) * u y
  simp only [← gem_int (orb_r_A h) hu.trial.slow]
  --> ⊢ 0 ≤ … + quad NG_A XX_A fun a => ∫ (y : Config 2), gem n_A (Fg_A a) orb_A y * u y
  have ⟨_,_,_,_,⟨b1,b2,b3⟩,P,_,sp,_⟩ := h
  --> left✝⁴ : (∀ u < nu_A, 0 < ua_A u ∧ ut_A u < 17) ∧ (∀ v < nv_A, 0 < vb_A v) ∧ (∀ p < np_A, pu_A p < nu_A ∧ pv_A p < nv_A) ∧ ∀ P < n_A, lo_A P + ln_A P ≤ np_A
  --> left✝³ : ∀ a < nv_A, ∀ b < nv_A, z1_A (zi_A a b) = a ∧ z2_A (zi_A a b) = b ∨ z1_A (zi_A a b) = b ∧ z2_A (zi_A a b) = a
  --> left✝² : NG_A = NS_A + nO_A * nO_A ∧ nO_A ≤ n_A ∧ nA_A ≤ n_A ∧ (∀ i < nO_A, ∀ j < nO_A, gi_A i j < NS_A) ∧ (∀ a < NS_A, ga_A a < nA_A ∧ gp_A a < n_A ∧ gs_A a < 2 ∧ gi_A (P1_A a) (P2_A a) = a) ∧ ∀ p < n_A, ∀ q < n_A, NS_A ≤ gi_A p q ∨ P1_A (gi_A p q) = p ∧ P2_A (gi_A p q) = q
  --> left✝¹ : ∀ p < n_A, ∀ q < n_A, ∀ a < nA_A, ∀ b < nA_A, b < a ∨ ok4_A a b p q = 1 ∧ ok4_A a p b q = 1 ∧ ok4_A a p q b = 1
  --> b1 : ∀ b < nblk_A, ∀ k < bs_A b, bm_A b k < NG_A ∧ gl_A (bm_A b k) = b ∧ gq_A (bm_A b k) = k
  --> b2 : ∀ a < NG_A, gl_A a < nblk_A ∧ gq_A a < bs_A (gl_A a) ∧ bm_A (gl_A a) (gq_A a) = a
  --> b3 : ∀ a < NG_A, ∀ b < NG_A, gl_A a = gl_A b ∨ XX_A a b = 0
  --> P : ∀ b < nblk_A, (psd (bs_A b) fun i j => Rb_A b i j - if i = j then 1e-6 else 0) ∧ psd (bs_A b) fun i j => Rb_A b i j + ∑ e ∈ range (rn_A b i), Rb_A b i (rq_A b i e) * XR_A b j (rq_A b i e)
  --> left✝ : ∀ s < np_A, (∀ e < cn_A s, cq_A s e < n_A ∧ ci_A s (cq_A s e) = e) ∧ ∀ q < n_A, ci_A s q < cn_A s ∧ cq_A s (ci_A s q) = q ∨ Cd_A q s = 0
  --> sp : ∀ b < nblk_A, ∀ s < bs_A b, (∀ e < rn_A b s, rq_A b s e < bs_A b ∧ ri_A b s (rq_A b s e) = e) ∧ ∀ q < bs_A b, ri_A b s q < rn_A b s ∧ rq_A b s (ri_A b s q) = q ∨ Rb_A b s q = 0
  --> right✝ : (∀ p < n_A, ∀ q < n_A, NS_A ≤ gi_A p q ∨ gi_A q p < NS_A) ∧ (∀ t < 2, ∀ a < nA_A, ∀ b < nA_A, ucl_A t a b < 7 * t + 7 ∧ 7 * t ≤ ucl_A t a b) ∧ (∀ t < 2, ∀ g < 7, grp_A (7 * t + g) t (nA_A * nA_A) 0 = 1) ∧ grp_A 14 2 0 nO_A = 1 ∧ True
  obtain ⟨c,H⟩ := blocks (R:=Rm_A) (X:=XX_A) b1 b2 (fun a ha b hb ne => ⟨by simp [Rm_A, Rd_A, ne, ne_of_apply_ne _ ne], (b3 a ha b hb).resolve_left ne⟩) (fun a => ∫ y, gem n_A (Fg_A a) orb_A y*u y) fun b hb =>
    inv_bound (fun i j => by unfold Rm_A; rw [Rd_sym_A]; grind) (psd_congr (P b hb).1 fun i hi j hj => by simp [Rb_A, hi, hj]) (psd_congr (P b hb).2 fun i hi j hj => by
      --> b : ℕ;  hb : b < nblk_A;  i : ℕ;  hi : i < bs_A b;  j : ℕ;  hj : j < bs_A b
      --> ⊢ Rb_A b i j + ∑ e ∈ range (rn_A b i), Rb_A b i (rq_A b i e) * XR_A b j (rq_A b i e) = Rm_A (bm_A b i) (bm_A b j) + ∑ k ∈ range (bs_A b), Rm_A (bm_A b i) (bm_A b k) * ∑ l ∈ range (bs_A b), XX_A (bm_A b k) (bm_A b l) * Rm_A (bm_A b j) (bm_A b l)
      have S {s} (hs : s<bs_A b) (f : ℕ → ℝ) := sparse1 (rq_A b s) (ri_A b s) (fun q => f q*Rb_A b s q) (sp b hb s hs).1 fun q hq => ((sp b hb s hs).2 q hq).imp_right (mul_eq_zero_of_right _)
      --> S : ∀ {s : ℕ}, s < bs_A b → ∀ (f : ℕ → ℝ), ∑ r ∈ range (bs_A b), f r * Rb_A b s r = ∑ w ∈ range (rn_A b s), f (rq_A b s w) * Rb_A b s (rq_A b s w)
      simp only [mul_comm (Rb_A b i _)]; rw [← S hi (XR_A b j)]; congr 1; /-> ⊢ Rb_A b i j = Rm_A (bm_A b i) (bm_A b j) -/ simp [Rb_A, hi, hj]
      --> ⊢ ∑ r ∈ range (bs_A b), XR_A b j r * Rb_A b i r = …
      refine sc fun k hk => ?_; rw [mul_comm, XR_A, if_pos ⟨hj,hk⟩, ← S hj (Xb_A b k)]; congr 1; /-> k : ℕ;  hk : k < bs_A b  ⊢ Rb_A b i k = Rm_A (bm_A b i) (bm_A b k) -/ simp [Rb_A, hi, hk]
      --> k : ℕ;  hk : k < bs_A b  ⊢ ∑ r ∈ range (bs_A b), Xb_A b k r * Rb_A b j r = …
      exact sc fun l hl => by simp [Rb_A, Xb_A, hj, hk, hl])
  --> c : ℕ → ℝ
  --> H : 0 ≤ (2 * ∑ i ∈ range NG_A, c i * ∫ (y : Config 2), gem n_A (Fg_A i) orb_A y * u y) - quad NG_A Rm_A c + quad NG_A XX_A fun a => ∫ (y : Config 2), gem n_A (Fg_A a) orb_A y * u y
  have B := baz (n:=NG_A) (w:=fun y => 1/‖y 0-y 1‖+0.000001) (g:=fun a => gem n_A (Fg_A a) orb_A) (slow_ker (c:=kc) (kg0 hp)) (by fun_prop) hu.trial.rapid (fun _ _ => gem_r (orb_r_A h))
    (ae_distinct.mono fun y hy => q_ok hp (norm_pos_iff.2 (sub_ne_zero.2 (hy 0 1 (by decide))))) c
  --> B : (2 * ∑ i ∈ range NG_A, c i * ∫ (y : Config 2), gem n_A (Fg_A i) orb_A y * u y) - quad NG_A (fun i j => ∫ (y : Config 2), KK y * (gem n_A (Fg_A i) orb_A y * gem n_A (Fg_A j) orb_A y)) c ≤ ∫ (y : Config 2), (1 / ‖y 0 - y 1‖ + 1e-6) * u y ^ 2
  have N := quad_near (R_near_A hp h) c
  --> N : quad NG_A (fun i j => ∫ (y : Config 2), KK y * (gem n_A (Fg_A i) orb_A y * gem n_A (Fg_A j) orb_A y)) c ≤ quad NG_A Rd_A c + ∑ i ∈ range NG_A, ↑NG_A * ee_A i ^ 2 * c i ^ 2
  have : quad NG_A Rm_A c = quad NG_A Rd_A c+∑ i ∈ range NG_A, NG_A*ee_A i^2*c i^2 := by unfold Rm_A; /-> ⊢ quad NG_A (fun a b => Rd_A a b + if a = b then ↑NG_A * ee_A a ^ 2 else 0) c = … -/ rw [quad_add, quad_diagonal]
  linarith
end W
end
end

-- Module Cer_B
def Cer_B.Facts : Prop :=
  (∀ «f» : ℕ, «f» < (4 : ℕ) → (∀ «p» : ℕ, «p» < (Numerics.«n_B») → (∀ «q» : ℕ, «q» < (Numerics.«n_B») → ((Numerics.«lab_B» «f» «p» «q») < (Numerics.«NB_B»))))) ∧
  (∀ «c» : ℕ, «c» < (4 : ℕ) → (((Numerics.«kr_B» «c») ≤ (Numerics.«n_B»)) ∧ (((Numerics.«ki_B» «c») ≤ (Numerics.«n_B»)) ∧ ((((Numerics.«kr_B» «c») ≤ (Numerics.«nA_B»)) ∨ ((Numerics.«ki_B» «c») ≤ (Numerics.«nA_B»))) ∧ (((«c» < (2 : ℕ)) ∨ ((Numerics.«kr_B» «c») ≤ (Numerics.«ki_B» «c»))) ∧ (((0 : ℝ) ≤ (Numerics.«tq_B» «c»)) ∧ (Numerics.psd (Numerics.«kr_B» «c») fun «p» «q» : ℕ => (Numerics.«ZC_B» «c» «p» «q»)))))))) ∧
  (Numerics.psd (Numerics.«n_B») fun «p» «q» : ℕ => (((Numerics.«MM_B» «p» «q») - (Numerics.«X2_B» «p» «q»)) + (if («p» = «q») then (Numerics.«eps_B») else (0 : ℝ)))) ∧
  (((0 : ℝ) ≤ (Numerics.«eps_B»)) ∧ ((Numerics.«Elo_B») ≤ (((-Numerics.«X0_B») - ((Numerics.«eps_B») * (6 : ℝ)))))) ∧
  True
section
noncomputable section
namespace W
open QM Numerics Finset
lemma ZG_eq_B (f p q r s) : ZG_B f p q r s = if lab_B f p q=lab_B f r s then ∑ k ∈ range (nk_B f (lab_B f p q)), LG_B (opi_B f p q) k*LG_B (opi_B f r s) k else 0 := by
  have this (f b i j) : Zc_B f b i j = Zd_B f b i j := by
    unfold Zc_B; split_ifs with h; swap; /-> h : ¬(opf_B i = f ∧ opp_B i = b ∧ opq_B i ≤ j ∧ j < NOp_B)  ⊢ Zd_B f b i j = Zd_B f b i j -/ rfl
    --> h : opf_B i = f ∧ opp_B i = b ∧ opq_B i ≤ j ∧ j < NOp_B  ⊢ Zt_B i (j - opq_B i) = Zd_B f b i j
    obtain ⟨a,b,c,d⟩ := h; /-> a : opf_B i = f;  b : opp_B i = b✝;  c : opq_B i ≤ j;  d : j < NOp_B  ⊢ Zt_B i (j - opq_B i) = Zd_B f b✝ i j -/ simp [Zt_B, a, b, c, d]
  by_cases h : lab_B f p q=0 <;> simp [ZG_B, this, Zd_B, h, nk_B]
lemma Xs_sym_B (p q r s) : Xs_B p q r s = Xs_B r s p q := by unfold Xs_B; /-> ⊢ -(X4_B p q r s + X4_B q p s r + X4_B r s p q + X4_B s r q p) / 2 = -(X4_B r s p q + X4_B s r q p + X4_B p q r s + X4_B q p s r) / 2 -/ ring
lemma Xs_sw_B (p q r s) : Xs_B p q r s = Xs_B q p s r := by unfold Xs_B; /-> ⊢ -(X4_B p q r s + X4_B q p s r + X4_B r s p q + X4_B s r q p) / 2 = -(X4_B q p s r + X4_B p q r s + X4_B s r q p + X4_B r s p q) / 2 -/ ring
lemma Xs_zero_B (h : Cer_B.Facts) {p q r s} (hq : nA_B≤q) (hr : nA_B≤ r) (hs : nA_B≤ s) : Xs_B p q r s = 0 := by
  have a (f p q r s) (h : nA_B≤p ∧ nA_B≤q ∨ nA_B≤ r ∧ nA_B≤ s) : ZG_B f p q r s = 0 := by
    refine if_neg ?_; unfold lab_B; /-> ⊢ ¬((if p < nA_B ∨ q < nA_B then labd_B f p q else 0) ≠ 0 ∧ (if p < nA_B ∨ q < nA_B then labd_B f p q else 0) = if r < nA_B ∨ s < nA_B then labd_B f r s else 0) -/ split_ifs <;> omega
  have b (p q r s) (H : q=s → nA_B≤q ∧ (nA_B≤p ∨ nA_B≤ r)) : (if q=s then ∑ c ∈ range 4, (if q<ki_B c then WC_B c p r else 0) else 0) = 0 := by
    split_ifs; swap; rfl
    --> h✝ : q = s  ⊢ (∑ c ∈ range 4, if q < ki_B c then WC_B c p r else 0) = 0
    refine sz fun c hc => ?_; have := (h.2.1 c hc).2.2.1; unfold WC_B; /-> c : ℕ;  hc : c < 4;  this : kr_B c ≤ nA_B ∨ ki_B c ≤ nA_B  ⊢ (if q < ki_B c then if p < kr_B c then if r < kr_B c then if c < 2 then ZC_B c p r else -ZC_B c p r - if p = r then tq_B c else 0 else 0 else 0 else 0) = 0 -/ split_ifs <;> first | rfl | omega
  simp (disch := omega) only [Xs_B, X4_B, a, b]; simp
lemma cert_B (h : Cer_B.Facts) (γ Γ) (R : Rep (6:ℕ) γ Γ) : Elo_B ≤ T2 n_B (fun p q => MM_B p q*γ p q) - T4 n_B (fun p q r s => Xs_B p q r s*Γ p q r s)/2 := by
  obtain ⟨h1,h2,h3,⟨h4,h5⟩,-⟩ := h
  --> h1 : ∀ f < 4, ∀ p < n_B, ∀ q < n_B, lab_B f p q < NB_B
  --> h2 : ∀ c < 4, kr_B c ≤ n_B ∧ ki_B c ≤ n_B ∧ (kr_B c ≤ nA_B ∨ ki_B c ≤ nA_B) ∧ (c < 2 ∨ kr_B c ≤ ki_B c) ∧ 0 ≤ tq_B c ∧ psd (kr_B c) fun p q => ZC_B c p q
  --> h3 : psd n_B fun p q => MM_B p q - X2_B p q + if p = q then eps_B else 0;  h4 : 0 ≤ eps_B
  --> h5 : Elo_B ≤ -X0_B - eps_B * 6
  rw [Nat.cast_ofNat] at R
  --> R : Rep 6 γ Γ
  have l (f) (hf : f<4) : ∀ i ∈ range n_B ×ˢ range n_B, lab_B f i.1 i.2<NB_B := fun i hi => by simp at hi; /-> f : ℕ;  hf : f < 4;  i : ℕ × ℕ;  hi : i.1 < n_B ∧ i.2 < n_B  ⊢ lab_B f i.1 i.2 < NB_B -/ exact h1 f hf _ hi.1 _ hi.2
  have e1 (f) : T4 n_B (fun p q r s => ZG_B f p q r s*Γ p s q r) = T4 n_B fun p q r s => ZG_B f p r s q*Γ p q r s := by rw [T4c, T4b]
  have e2 (f) : T4 n_B (fun p q r s => ZG_B f p q r s*Γ p s r q) = T4 n_B fun p q r s => ZG_B f p s r q*Γ p q r s := by rw [T4c, T4b, T4c]
  have tp (g : ℕ×ℕ → ℕ×ℕ → ℝ) : ∑ i ∈ range n_B ×ˢ range n_B, ∑ j ∈ range n_B ×ˢ range n_B, g i j = T4 n_B fun p q r s => g (p,q) (r,s) := by simp only [sum_product, T4]
  have G0 (f) (hf : f<4) := sum_nonneg (s:=range NB_B) fun b _ => sum_nonneg (s:=range (nk_B f b)) fun k _ => R.G0 (range n_B ×ˢ range n_B) (fun i => if lab_B f i.1 i.2=b then LG_B (opi_B f i.1 i.2) k else 0) (LD_B f b k)
  have G1 (f) (hf : f<4) := sum_nonneg (s:=range NB_B) fun b _ => sum_nonneg (s:=range (nk_B f b)) fun k _ => R.G1 (range n_B ×ˢ range n_B) (fun i => if lab_B f i.1 i.2=b then LG_B (opi_B f i.1 i.2) k else 0)
  --> G1 : ∀ f < 4, 0 ≤ ∑ i ∈ range NB_B, ∑ i_1 ∈ range (nk_B f i), ∑ i_2 ∈ range n_B ×ˢ range n_B, ∑ j ∈ range n_B ×ˢ range n_B, ((if lab_B f i_2.1 i_2.2 = i then LG_B (opi_B f i_2.1 i_2.2) i_1 else 0) * if lab_B f j.1 j.2 = i then LG_B (opi_B f j.1 j.2) i_1 else 0) * (3 * SpinOrbitals.δ i_2.2 j.2 * γ i_2.1 j.1 - Γ i_2.1 j.2 i_2.2 j.1 - 2 * Γ i_2.1 j.2 j.1 i_2.2)
  have G (f) (hf : f<2) := add_nonneg (G0 f (by omega)) (G1 (f+2) (by omega))
  have G' (f) (hf : f<2) : 0 ≤ T4 n_B (fun p q r s => (ZG_B f p r s q-ZG_B (f+2) p r s q-2*ZG_B (f+2) p s r q)*Γ p q r s) +
      T2 n_B (fun p r => (∑ q ∈ range n_B, (ZG_B f p q r q+3*ZG_B (f+2) p q r q)+2*∑ k ∈ range (nk_B f (lab_B f p r)), LD_B f (lab_B f p r) k*LG_B (opi_B f p r) k)*γ p r) + ∑ b ∈ range NB_B, ∑ k ∈ range (nk_B f b), LD_B f b k^2 := by
    have g := G f hf
    simp only [sum_add_distrib] at g
    rw [blk2 (l f (by omega)), blk2 (l (f+2) (by omega)), blk1 (l f (by omega)), tp, tp] at g
    simp only [← ZG_eq_B, mul_add, mul_sub, mul_assoc, mul_left_comm (ZG_B _ _ _ _ _) (2:ℝ), mul_left_comm (ZG_B _ _ _ _ _) (3:ℝ), T4add, T4sub, T4mul, T4d, e1, e2, sum_product, ← mul_sum] at g
    simp only [sub_mul, add_mul, T4sub, mul_assoc, T4mul, sum_add_distrib, ← mul_sum, T2] at g ⊢; linarith
  have C (c) (hc : c<4) : 0 ≤ T2 n_B (fun p r => ((6-1)*WC_B c p r-if p=r ∧ p<ki_B c then tau_B c else 0)*γ p r) - T4 n_B (fun p q r s => (if q=s then if q<ki_B c then WC_B c p r else 0 else 0)*Γ p q r s) + tau_B c*6 := by
    obtain ⟨a,b,-,d,e,f⟩ := h2 c hc
    --> a : kr_B c ≤ n_B;  b : ki_B c ≤ n_B;  d : c < 2 ∨ kr_B c ≤ ki_B c;  e : 0 ≤ tq_B c
    --> f : psd (kr_B c) fun p q => ZC_B c p q
    have sy (p q) : cA 6 γ Γ (ki_B c) p q = cA 6 γ Γ (ki_B c) q p := by simp only [cA, R.γs p q, R.Γs p _ q]
    have : 0 ≤ T2 n_B (fun p r => WC_B c p r*cA 6 γ Γ (ki_B c) p r)+tau_B c*(6-∑ r ∈ range (ki_B c), γ r r) := by
      simp only [T2, WC_B, tau_B, ite_mul, zero_mul, sum_ite_irrel, sum_const_zero, sum_ext a]
      --> ⊢ 0 ≤ (if c < 2 then ∑ x ∈ range (kr_B c), ∑ x_1 ∈ range (kr_B c), ZC_B c x x_1 * cA 6 γ Γ (ki_B c) x x_1 else ∑ x ∈ range (kr_B c), ∑ x_1 ∈ range (kr_B c), (-ZC_B c x x_1 - if x = x_1 then tq_B c else 0) * cA 6 γ Γ (ki_B c) x x_1) + if c < 2 then 0 else (2 * ∑ p ∈ range (kr_B c), ZC_B c p p + tq_B c * (6 - 1)) * (6 - ∑ r ∈ range (ki_B c), γ r r)
      split_ifs with k
      --> k : c < 2
      --> ⊢ 0 ≤ ∑ x ∈ range (kr_B c), ∑ x_1 ∈ range (kr_B c), ZC_B c x x_1 * cA 6 γ Γ (ki_B c) x x_1 + 0
      · simpa using psd_trace f (R.A (ki_B c) _) fun i _ j _ => sy i j
      --> k : ¬c < 2
      --> ⊢ 0 ≤ ∑ x ∈ range (kr_B c), ∑ x_1 ∈ range (kr_B c), (-ZC_B c x x_1 - if x = x_1 then tq_B c else 0) * cA 6 γ Γ (ki_B c) x x_1 + (2 * ∑ p ∈ range (kr_B c), ZC_B c p p + tq_B c * (6 - 1)) * (6 - ∑ r ∈ range (ki_B c), γ r r)
      · have u := psd_trace f (R.H (ki_B c) _ (by omega)) fun i _ j _ => by rw [sy, SpinOrbitals.δ_comm]
        --> u : 0 ≤ ∑ i ∈ range (kr_B c), ∑ j ∈ range (kr_B c), ZC_B c i j * (2 * SpinOrbitals.δ i j * (6 - ∑ r ∈ range (ki_B c), γ r r) - cA 6 γ Γ (ki_B c) i j)
        have v := mul_le_mul_of_nonneg_left (R.Q (ki_B c) (kr_B c) (by omega)) e
        --> v : tq_B c * ∑ p ∈ range (kr_B c), cA 6 γ Γ (ki_B c) p p ≤ tq_B c * ((6 - 1) * (6 - ∑ r ∈ range (ki_B c), γ r r))
        generalize (6-∑ r ∈ range (ki_B c), γ r r) = T at *
        --> T : ℝ
        --> u : 0 ≤ ∑ i ∈ range (kr_B c), ∑ j ∈ range (kr_B c), ZC_B c i j * (2 * SpinOrbitals.δ i j * T - cA 6 γ Γ (ki_B c) i j)
        --> v : tq_B c * ∑ p ∈ range (kr_B c), cA 6 γ Γ (ki_B c) p p ≤ tq_B c * ((6 - 1) * T)
        --> ⊢ 0 ≤ ∑ x ∈ range (kr_B c), ∑ x_1 ∈ range (kr_B c), (-ZC_B c x x_1 - if x = x_1 then tq_B c else 0) * cA 6 γ Γ (ki_B c) x x_1 + (2 * ∑ p ∈ range (kr_B c), ZC_B c p p + tq_B c * (6 - 1)) * T
        simp +contextual only [mul_sub, sub_mul, neg_mul, sum_neg_distrib, sum_sub_distrib, SpinOrbitals.δ, mul_ite, ite_mul, mul_zero, zero_mul, sum_ite_eq, if_true, ← sum_mul, ← mul_sum, Nat.cast_ofNat] at u ⊢; /-> u : 0 ≤ (∑ i ∈ range (kr_B c), ZC_B c i i) * (2 * 1 * T) - ∑ x ∈ range (kr_B c), ∑ x_1 ∈ range (kr_B c), ZC_B c x x_1 * cA 6 γ Γ (ki_B c) x x_1  ⊢ 0 ≤ -∑ x ∈ range (kr_B c), ∑ x_1 ∈ range (kr_B c), ZC_B c x x_1 * cA 6 γ Γ (ki_B c) x x_1 - tq_B c * ∑ i ∈ range (kr_B c), cA 6 γ Γ (ki_B c) i i + (… + (tq_B c * 6 - tq_B c * 1)) * T -/ linarith
    rw [T4b]
    --> ⊢ 0 ≤ (… - T4 n_B fun p q r s => (if r = s then if r < ki_B c then WC_B c p q else 0 else 0) * Γ p r q s) + tau_B c * 6
    simp only [cA, mul_sub (WC_B _ _ _), mul_left_comm (WC_B _ _ _)] at this
    --> this : 0 ≤ (T2 n_B fun p r => (6 - 1) * (WC_B c p r * γ p r) - WC_B c p r * ∑ r_1 ∈ range (ki_B c), Γ p r_1 r r_1) + …
    simp +contextual only [T2, T4, sub_mul _ _ (γ _ _), one_mul, sum_sub_distrib, ite_and, ite_mul, zero_mul, sum_ite_eq, if_true, sum_ext b, mul_assoc, ← mul_sum, mul_sub (WC_B _ _ _), mul_left_comm (WC_B _ _ _) (6:ℝ)] at this ⊢; /-> this : 0 ≤ (6 - 1) * ∑ i ∈ range n_B, ∑ i_1 ∈ range n_B, WC_B c i i_1 * γ i i_1 - ∑ x ∈ range n_B, ∑ x_1 ∈ range n_B, WC_B c x x_1 * ∑ r ∈ range (ki_B c), Γ x r x_1 r + …  ⊢ 0 ≤ (6 - 1) * ∑ i ∈ range n_B, ∑ i_1 ∈ range n_B, WC_B c i i_1 * γ i i_1 - tau_B c * ∑ i ∈ range (ki_B c), γ i i - ∑ x ∈ range n_B, ∑ x_1 ∈ range n_B, WC_B c x x_1 * ∑ i ∈ range (ki_B c), Γ x i x_1 i + tau_B c * 6 -/ linarith
  have S : T4 n_B (fun p q r s => Xs_B p q r s*Γ p q r s) = -2*T4 n_B (fun p q r s => X4_B p q r s*Γ p q r s) := by
    have a (X : ℕ → ℕ → ℕ → ℕ → ℝ) : T4 n_B (fun p q r s => X q p s r*Γ p q r s) = T4 n_B (fun p q r s => X p q r s*Γ p q r s) := by rw [T4a, T4c]; congr! 6; exact R.Γw ..
    have b (X : ℕ → ℕ → ℕ → ℕ → ℝ) : T4 n_B (fun p q r s => X r s p q*Γ p q r s) = T4 n_B (fun p q r s => X p q r s*Γ p q r s) := by rw [T4t]; congr! 6; exact R.Γs ..
    simp only [Xs_B, show ∀ x : ℝ, -x/2 = -0.5*x from fun x => by ring, mul_assoc, T4mul, add_mul, T4add]
    --> ⊢ -0.5 * ((((T4 n_B …) + T4 n_B fun p q r s => X4_B q p s r * Γ p q r s) + T4 n_B fun p q r s => X4_B r s p q * Γ p q r s) + T4 n_B fun p q r s => X4_B s r q p * Γ p q r s) = -2 * T4 n_B fun p q r s => X4_B p q r s * Γ p q r s
    linarith [a X4_B, b X4_B, a fun p q r s => X4_B r s p q]
  have P := psd_trace h3 (R.γp _) fun i _ j _ => R.γs i j
  --> P : 0 ≤ ∑ i ∈ range n_B, ∑ j ∈ range n_B, (MM_B i j - X2_B i j + if i = j then eps_B else 0) * γ i j
  have T := mul_le_mul_of_nonneg_left (R.tr n_B) h4
  --> T : eps_B * ∑ r ∈ range n_B, γ r r ≤ eps_B * 6
  simp +contextual only [add_mul, sub_mul, sum_add_distrib, sum_sub_distrib, ite_mul, zero_mul, sum_ite_eq, if_true, ← mul_sum] at P
  --> P : 0 ≤ ∑ x ∈ range n_B, ∑ x_1 ∈ range n_B, MM_B x x_1 * γ x x_1 - ∑ x ∈ range n_B, ∑ x_1 ∈ range n_B, X2_B x x_1 * γ x x_1 + eps_B * ∑ i ∈ range n_B, γ i i
  have A := add_nonneg (sum_nonneg fun f hf => G' f (mem_range.1 hf)) (sum_nonneg fun f hf => C f (mem_range.1 hf))
  have x4 (k) (f : ℕ → ℕ → ℕ → ℕ → ℕ → ℝ) : ∑ c ∈ range k, T4 n_B (f c) = T4 n_B fun p q r s => ∑ c ∈ range k, f c p q r s := by simp only [T4, sum_comm (s:=range k)]
  have x2 (k) (f : ℕ → ℕ → ℕ → ℝ) : ∑ c ∈ range k, T2 n_B (f c) = T2 n_B fun p q => ∑ c ∈ range k, f c p q := by simp only [T2, sum_comm (s:=range k)]
  rw [sum_add_distrib, sum_add_distrib, sum_add_distrib, sum_sub_distrib, x4, x4, x2, x2] at A
  simp only [← sum_mul, sum_ite_irrel, sum_const_zero] at A
  rw [S]; simp only [X4_B, sub_mul _ _ (Γ _ _ _ _), T4sub]
  --> ⊢ Elo_B ≤ … - -2 * ((T4 n_B fun p q r s => (∑ f ∈ range 2, (ZG_B f p r s q - ZG_B (f + 2) p r s q - 2 * ZG_B (f + 2) p s r q)) * Γ p q r s) - T4 n_B fun p q r s => (if q = s then ∑ c ∈ range 4, if q < ki_B c then WC_B c p r else 0 else 0) * Γ p q r s) / 2
  simp only [X2_B, add_mul _ _ (γ _ _), Nat.cast_ofNat, X0_B, ← sum_mul] at P h5
  --> P : 0 ≤ … - ∑ x ∈ range n_B, ∑ x_1 ∈ range n_B, ((∑ f ∈ range 2, (∑ q ∈ range n_B, (ZG_B f x q x_1 q + 3 * ZG_B (f + 2) x q x_1 q) + 2 * ∑ k ∈ range (nk_B f (lab_B f x x_1)), LD_B f (lab_B f x x_1) k * LG_B (opi_B f x x_1) k)) * γ x x_1 + (∑ c ∈ range 4, ((6 - 1) * WC_B c x x_1 - if x = x_1 ∧ x < ki_B c then tau_B c else 0)) * γ x x_1) + eps_B * ∑ i ∈ range n_B, γ i i
  --> h5 : Elo_B ≤ -(∑ f ∈ range 2, ∑ b ∈ range NB_B, ∑ k ∈ range (nk_B f b), LD_B f b k ^ 2 + (∑ i ∈ range 4, tau_B i) * 6) - eps_B * 6
  simp only [T2, sum_add_distrib] at A P ⊢; linarith
end W
end
end

-- Module Int_B
def Int_B.Facts : Prop :=
  ((∀ «u» : ℕ, «u» < (Numerics.«nu_B») → (((0 : ℝ) < (Numerics.«ua_B» «u»)) ∧ ((Numerics.«ut_B» «u») < (17 : ℕ)))) ∧ ((∀ «v» : ℕ, «v» < (Numerics.«nv_B») → ((0 : ℝ) < (Numerics.«vb_B» «v»))) ∧ ((∀ «p» : ℕ, «p» < (Numerics.«np_B») → (((Numerics.«pu_B» «p») < … (the rest restates the numerics in Lean)
section
noncomputable section
namespace W
open QM Numerics Finset
def vf_B (v : ℕ) := fz (vb_B v) (vz_B v) (vp_B v)
def pb_B (p : ℕ) := pr (ut_B (pu_B p)) (ua_B (pu_B p)) (vf_B (pv_B p))
def orb_B (P : ℕ) := comb (ln_B P) (C_B P) fun k => pb_B (lo_B P+k)
local notation "KK" => ker (nq+1) kc kg
lemma pb_r_B (h : Int_B.Facts) : ∀ p<np_B, Rapid (pb_B p) := fun p hp =>
  rapid_pr _ (h.1.1 _ (h.1.2.2.1 p hp).1).1 (h.1.2.1 _ (h.1.2.2.1 p hp).2) _ _
lemma lo_lt_B (h : Int_B.Facts) {P} (hP : P<n_B) {k} (hk : k<ln_B P) : lo_B P+k<np_B := by have := h.1.2.2.2 P hP; /-> this : lo_B P + ln_B P ≤ np_B -/ omega
lemma orb_r_B (h : Int_B.Facts) : ∀ p<n_B, Rapid (orb_B p) := fun _ hp => comb_r fun _ hk => pb_r_B h _ (lo_lt_B h hp hk)
lemma orb_d_B (h : Int_B.Facts) {P} (hP : P<n_B) : orb_B P = comb np_B (Cd_B P) pb_B := by
  ext x; simp only [orb_B, comb]; rw [sparse1 (n:=np_B) (m:=ln_B P) (lo_B P+·) (·-lo_B P) _ fun k hk => ⟨lo_lt_B h hP hk, by simp⟩]
  --> x : Space
  --> ⊢ ∑ x_1 ∈ range (ln_B P), C_B P x_1 * pb_B (lo_B P + x_1) x = ∑ w ∈ range (ln_B P), Cd_B P (lo_B P + w) * pb_B (lo_B P + w) x
  · exact sc fun k hk => by simp [Cd_B, hk]
  --> x : Space  ⊢ ∀ r < np_B, r - lo_B P < ln_B P ∧ lo_B P + (r - lo_B P) = r ∨ Cd_B P r * pb_B r x = 0
  · intro r _; unfold Cd_B; split_ifs; left; omega; /-> r : ℕ;  a✝ : r < np_B;  h✝ : ¬(lo_B P ≤ r ∧ r < lo_B P + ln_B P)  ⊢ r - lo_B P < ln_B P ∧ lo_B P + (r - lo_B P) = r ∨ 0 * pb_B r x = 0 -/ simp
lemma ZT_eq_B (hp : Pot.Facts) (h : Int_B.Facts) {j a b c d} (hj : j<nq+1) (ha : a<nv_B) (hb : b<nv_B) (hc : c<nv_B) (hd : d<nv_B) :
    ZT_B j (zi_B a b) (zi_B c d) = ZI (kg j) (vf_B a) (vf_B b) (vf_B c) (vf_B d) := by
  have k (a b c d) (ha : a<nv_B) (hb : b<nv_B) (hc : c<nv_B) (hd : d<nv_B) : (if (vp_B a+vp_B b+vp_B c+vp_B d)%2=1 then 0 else Z4_B j a b c d) = ZI (kg j) (vf_B a) (vf_B b) (vf_B c) (vf_B d) := by
    split_ifs with e; /-> e : (vp_B a + vp_B b + vp_B c + vp_B d) % 2 = 1  ⊢ 0 = ZI (kg j) (vf_B a) (vf_B b) (vf_B c) (vf_B d) -/ exact (ZI_zero e).symm
    --> e : ¬(vp_B a + vp_B b + vp_B c + vp_B d) % 2 = 1
    --> ⊢ Z4_B j a b c d = ZI (kg j) (vf_B a) (vf_B b) (vf_B c) (vf_B d)
    have p := add_pos (h.1.2.1 a ha) (h.1.2.1 b hb); have q := add_pos (h.1.2.1 c hc) (h.1.2.1 d hd)
    --> p : 0 < vb_B a + vb_B b;  q : 0 < vb_B c + vb_B d
    simp only [ZI, vf_B, fz_mul p, fz_mul q]; rw [Z2_eq p q (kg0 hp j hj)]
    simp only [Z4_B, sum_mul, mul_assoc, Z2, zk_B, zc_B]
  rcases h.2.1 a ha b hb with ⟨x,y⟩|⟨x,y⟩ <;> rcases h.2.1 c hc d hd with ⟨z,w⟩|⟨z,w⟩ <;> rw [ZT_B,x,y,z,w,k _ _ _ _ ‹_› ‹_› ‹_› ‹_›] <;> simp only [ZI, mul_comm]
lemma U3_eq_B : U3_B = U2 := by
  ext; simp only [U3_B, U2]; congr 1; exact sc fun i _ => by split_ifs with h <;> simp [*]
set_option maxHeartbeats 200000 in
lemma grp_ok_B {g ty z m} (J : grp_B g ty z m=1) : (∀ t<z, ucl_B ty (t/nA_B) (t%nA_B)≠g ∨ t/nA_B<t%nA_B ∨ job_B g (nO_B*nO_B+2*t+ty) ty (t/nA_B) (t%nA_B)=1) ∧ ∀ i< m, ∀ j< m, i<j ∨ job_B g (i*nO_B+j) ty (i*nO_B+j) (j*nO_B+i)=1 := by
  have io {p : Prop} {d : Decidable p} (h : @ite _ p d 1 0 = 1) : p := by split_ifs at h with k; exact k
  unfold grp_B at J; extract_lets U jb at J
  --> U : ℕ → ℕ → ℕ → ℝ;  jb : ℕ → ℕ → ℕ → ℕ
  --> J : (if (∀ t < z, ucl_B ty (t / nA_B) (t % nA_B) ≠ g ∨ t / nA_B < t % nA_B ∨ jb (nO_B * nO_B + 2 * t + ty) (t / nA_B) (t % nA_B) = 1) ∧ ∀ i < m, ∀ j < m, i < j ∨ jb (i * nO_B + j) (i * nO_B + j) (j * nO_B + i) = 1 then 1 else 0) = 1
  have e : ∀ x a b, jb x a b = job_B g x ty a b := fun _ _ _ => rfl
  have k := io J; simp only [e] at k; /-> k : (∀ t < z, ucl_B ty (t / nA_B) (t % nA_B) ≠ g ∨ t / nA_B < t % nA_B ∨ job_B g (nO_B * nO_B + 2 * t + ty) ty (t / nA_B) (t % nA_B) = 1) ∧ ∀ i < m, ∀ j < m, i < j ∨ job_B g (i * nO_B + j) ty (i * nO_B + j) (j * nO_B + i) = 1 -/ exact k
def Ox_B (ty a b : ℕ) (f g : Space → ℝ) : ℝ := ∑ r ∈ range np_B, 1*∑ s ∈ range np_B, FP_B ty a b r s*IM KK ty f g (pb_B r) (pb_B s)
lemma job_ok_B (hp : Pot.Facts) (h : Int_B.Facts) {g x ty a b} (J : job_B g x ty a b=1) : ∃ O : ℕ → ℕ → ℝ,
    (∀ P<n_B, ∀ Q<n_B, O P Q = Ox_B ty a b (orb_B P) (orb_B Q)) ∧
    (ty≠2 ∨ ∀ e<2, (∀ c<NS_B, near_B (if e=0 then O (P1_B c) (P2_B c) else O (P2_B c) (P1_B c)) c (NS_B+if e=0 then a else b)=1) ∧ ∀ k<nO_B*nO_B, near_B (∑ p ∈ range n_B, ∑ q ∈ range n_B, fO_B k p q*if e=0 then O p q else O q p) (NS_B+k) (NS_B+if e=0 then a else b)=1) ∧
    ∀ c<NS_B, ga_B c≠b ∨ ∀ d<NS_B, ga_B d≠a ∨ (gs_B c+gs_B d)%2≠ty ∨ near_B (O (gp_B c) (gp_B d)) c d=1 := by
  unfold job_B at J; extract_lets F T U K H O at J
  --> F : ℕ → ℕ → ℝ;  T : ℕ → ℕ → ℕ → ℕ → ℝ;  U : ℕ → ℕ → ℕ → ℝ;  K H O : ℕ → ℕ → ℝ
  have io {p : Prop} {d : Decidable p} {x : ℕ} (h : @ite _ p d x 0 = 1) : p ∧ x=1 := by split_ifs at h with k; exact ⟨k,h⟩
  have j1 := (io J).1; have j2 := (io (io J).2).1; have j3 := (io (io (io J).2).2).1
  --> j1 : ∀ w < nw_B g, ∀ e < wl_B x w, wr_B x w e < np_B ∧ ws_B x w e < np_B ∧ iw_B x (wr_B x w e) (ws_B x w e) = w ∧ ie_B x (wr_B x w e) (ws_B x w e) = e ∧ pu_B (wr_B x w e) = wu_B g w ∧ pu_B (ws_B x w e) = wv_B g w ∧ (vp_B (pv_B (wr_B x w e)) + vp_B (pv_B (ws_B x w e))) % 2 = jp_B x
  --> j2 : ∀ r < np_B, ∀ s < np_B, iw_B x r s < nw_B g ∧ ie_B x r s < wl_B x (iw_B x r s) ∧ wr_B x (iw_B x r s) (ie_B x r s) = r ∧ ws_B x (iw_B x r s) (ie_B x r s) = s ∨ F r s = 0
  --> j3 : ∀ p < nu_B, ∀ q < nu_B, ∀ w < nw_B g, Uz_B ty p q (wu_B g w) (wv_B g w) = 0 ∨ ou_B g (oi_B g p q) = p ∧ ov_B g (oi_B g p q) = q
  have j4 := And.intro (io (io (io (io J).2).2).2).1 (io (io (io (io (io J).2).2).2).2).1
  --> j4 : (ty ≠ 2 ∨ ∀ h < 2, (∀ c < NS_B, near_B (if h = 0 then O (P1_B c) (P2_B c) else O (P2_B c) (P1_B c)) c (NS_B + if h = 0 then a else b) = 1) ∧ ∀ k < nO_B * nO_B, near_B (∑ p ∈ range n_B, ∑ q ∈ range n_B, fO_B k p q * if h = 0 then O p q else O q p) (NS_B + k) (NS_B + if h = 0 then a else b) = 1) ∧ ∀ c < NS_B, ga_B c ≠ b ∨ ∀ d < NS_B, ga_B d ≠ a ∨ (gs_B c + gs_B d) % 2 ≠ ty ∨ near_B (O (gp_B c) (gp_B d)) c d = 1
  clear J
  refine ⟨O, fun P hP Q hQ => ?_, j4⟩; clear j4
  --> P : ℕ;  hP : P < n_B;  Q : ℕ;  hQ : Q < n_B  ⊢ O P Q = Ox_B ty a b (orb_B P) (orb_B Q)
  have B : Bil (Ox_B ty a b) := Bil.sum fun r hr => Bil.sum fun s hs => IM_bil (kg0 hp) ty (pb_r_B h r hr) (pb_r_B h s hs)
  rw [orb_B, orb_B, B.ex (fun _ hk => pb_r_B h _ (lo_lt_B h hP hk)) (fun _ hk => pb_r_B h _ (lo_lt_B h hQ hk))]
  --> ⊢ O P Q = ∑ i ∈ range (ln_B P), C_B P i * ∑ j ∈ range (ln_B Q), C_B Q j * Ox_B ty a b (pb_B (lo_B P + i)) (pb_B (lo_B Q + j))
  suffices ∀ p<np_B, ∀ q<np_B, ¬(ty=0 ∧ pv_B p<pv_B q) → K p q = Ox_B ty a b (pb_B p) (pb_B q) by
    --> this : ∀ p < np_B, ∀ q < np_B, ¬(ty = 0 ∧ pv_B p < pv_B q) → K p q = Ox_B ty a b (pb_B p) (pb_B q)
    refine sc fun k hk => congrArg _ (sc fun l hl => congrArg _ ?_)
    --> k : ℕ;  hk : k < ln_B P;  l : ℕ;  hl : l < ln_B Q
    --> ⊢ K (if ty = 0 ∧ pv_B (lo_B P + k) < pv_B (lo_B Q + l) then lo_B Q + l else lo_B P + k) (if ty = 0 ∧ pv_B (lo_B P + k) < pv_B (lo_B Q + l) then lo_B P + k else lo_B Q + l) = Ox_B ty a b (pb_B (lo_B P + k)) (pb_B (lo_B Q + l))
    by_cases c : ty=0 ∧ pv_B (lo_B P+k)<pv_B (lo_B Q+l)
    --> c : ty = 0 ∧ pv_B (lo_B P + k) < pv_B (lo_B Q + l)
    · rw [if_pos c, if_pos c, this _ (lo_lt_B h hQ hl) _ (lo_lt_B h hP hk) fun d => c.2.not_gt d.2]
      --> ⊢ Ox_B ty a b (pb_B (lo_B Q + l)) (pb_B (lo_B P + k)) = Ox_B ty a b (pb_B (lo_B P + k)) (pb_B (lo_B Q + l))
      simp only [Ox_B, IM, if_pos c.1]; /-> ⊢ ∑ x ∈ range np_B, 1 * ∑ x_1 ∈ range np_B, FP_B ty a b x x_1 * I4 KK (pb_B (lo_B Q + l)) (pb_B x) (pb_B (lo_B P + k)) (pb_B x_1) = ∑ x ∈ range np_B, 1 * ∑ x_1 ∈ range np_B, FP_B ty a b x x_1 * I4 KK (pb_B (lo_B P + k)) (pb_B x) (pb_B (lo_B Q + l)) (pb_B x_1) -/ exact sc fun _ _ => congrArg _ (sc fun _ _ => congrArg _ (I4_13 ..))
    --> c : ¬(ty = 0 ∧ pv_B (lo_B P + k) < pv_B (lo_B Q + l))
    · rw [if_neg c, if_neg c, this _ (lo_lt_B h hP hk) _ (lo_lt_B h hQ hl) c]
  intro p p1 q q1 tri
  --> p : ℕ;  p1 : p < np_B;  q : ℕ;  q1 : q < np_B;  tri : ¬(ty = 0 ∧ pv_B p < pv_B q)
  have u := fun p hp => (h.1.2.2.1 p hp).1
  --> u : ∀ p < np_B, pu_B p < nu_B
  have v := fun p hp => (h.1.2.2.1 p hp).2
  --> v : ∀ p < np_B, pv_B p < nv_B
  have up := fun p hp => (h.1.1 _ (u p hp)).1
  --> up : ∀ p < np_B, 0 < ua_B (pu_B p)
  have I (r) (r1 : r<np_B) (s) (s1 : s<np_B) : IM KK ty (pb_B p) (pb_B q) (pb_B r) (pb_B s) = ∑ j ∈ range (nq+1), Um_B ty j (pu_B p) (pu_B q) (pu_B r) (pu_B s)*ZT_B j (zi_B (pv_B p) (if ty=0 then pv_B q else pv_B r)) (zi_B (if ty=0 then pv_B r else pv_B q) (pv_B s)) := by
    unfold IM Um_B; rw [U3_eq_B]; split_ifs <;> refine (I4_pr (kg0 hp) (pb_r_B h _ ‹_›) (pb_r_B h _ ‹_›) (pb_r_B h _ ‹_›) (pb_r_B h _ ‹_›) (add_pos (up _ ‹_›) (up _ ‹_›)) (add_pos (up _ ‹_›) (up _ ‹_›))).trans (sc fun j hj => ?_) <;> rw [ZT_eq_B hp h hj] <;> exact v _ ‹_›
  simp only [Ox_B, one_mul]
  --> ⊢ K p q = ∑ x ∈ range np_B, ∑ s ∈ range np_B, FP_B ty a b x s * IM KK ty (pb_B p) (pb_B q) (pb_B x) (pb_B s)
  rw [sparse2 (m:=nw_B g) (wl_B x) (wr_B x) (ws_B x) (iw_B x) (ie_B x) _ (fun w hw e he => have z := j1 w hw e he; ⟨z.1,z.2.1,z.2.2.1,z.2.2.2.1⟩) fun r hr s hs => (j2 r hr s hs).imp_right fun z => mul_eq_zero_of_left z _]
  --> ⊢ K p q = ∑ w ∈ range (nw_B g), ∑ e ∈ range (wl_B x w), F (wr_B x w e) (ws_B x w e) * IM KK ty (pb_B p) (pb_B q) (pb_B (wr_B x w e)) (pb_B (ws_B x w e))
  simp only [K, T, if_neg tri]
  by_cases par : (vp_B (pv_B p)+vp_B (pv_B q)+jp_B x)%2=1
  --> par : (vp_B (pv_B p) + vp_B (pv_B q) + jp_B x) % 2 = 1  ⊢ (long)
  · rw [if_pos par]; symm; refine sz fun w hw => sz fun e he => ?_
    --> w : ℕ;  hw : w < nw_B g;  e : ℕ;  he : e < wl_B x w
    --> ⊢ F (wr_B x w e) (ws_B x w e) * IM KK ty (pb_B p) (pb_B q) (pb_B (wr_B x w e)) (pb_B (ws_B x w e)) = 0
    obtain ⟨r1,s1,-,-,-,-,z⟩ := j1 w hw e he
    --> r1 : wr_B x w e < np_B;  s1 : ws_B x w e < np_B
    --> z : (vp_B (pv_B (wr_B x w e)) + vp_B (pv_B (ws_B x w e))) % 2 = jp_B x
    rw [I _ r1 _ s1, sz, mul_zero]; intro j hj; apply mul_eq_zero_of_right
    --> j : ℕ;  hj : j < nq + 1
    --> ⊢ ZT_B j (zi_B (pv_B p) (if ty = 0 then pv_B q else pv_B (wr_B x w e))) (zi_B (if ty = 0 then pv_B (wr_B x w e) else pv_B q) (pv_B (ws_B x w e))) = 0
    split_ifs <;> rw [ZT_eq_B hp h hj] <;> first | exact v _ ‹_› | exact ZI_zero (by clear * - z par; omega)
  --> par : ¬(vp_B (pv_B p) + vp_B (pv_B q) + jp_B x) % 2 = 1  ⊢ (long)
  simp only [if_neg par]; refine sc fun w hw => ?_
  --> w : ℕ;  hw : w < nw_B g
  --> ⊢ (if Uz_B ty (pu_B p) (pu_B q) (wu_B g w) (wv_B g w) = 0 then 0 else ∑ x_1 ∈ range (nq + 1), U (oi_B g (pu_B p) (pu_B q)) w x_1 * ∑ e ∈ range (wl_B x w), F (wr_B x w e) (ws_B x w e) * ZT_B x_1 (zi_B (pv_B p) (if ty = 0 then pv_B q else pv_B (wr_B x w e))) (zi_B (if ty = 0 then pv_B (wr_B x w e) else pv_B q) (pv_B (ws_B x w e)))) = …
  symm; rw [sc fun e he => by obtain ⟨r1,s1,-,-,c,d,-⟩ := j1 w hw e he; /-> e : ℕ;  he : e < wl_B x w;  r1 : wr_B x w e < np_B;  s1 : ws_B x w e < np_B;  c : pu_B (wr_B x w e) = wu_B g w;  d : pu_B (ws_B x w e) = wv_B g w  ⊢ F (wr_B x w e) (ws_B x w e) * IM KK ty (pb_B p) (pb_B q) (pb_B (wr_B x w e)) (pb_B (ws_B x w e)) = ?m.1103 e -/ rw [I _ r1 _ s1, c, d]]
  --> ⊢ ∑ i ∈ range (wl_B x w), F (wr_B x w i) (ws_B x w i) * ∑ j ∈ range (nq + 1), Um_B ty j (pu_B p) (pu_B q) (wu_B g w) (wv_B g w) * ZT_B j (zi_B (pv_B p) (if ty = 0 then pv_B q else pv_B (wr_B x w i))) (zi_B (if ty = 0 then pv_B (wr_B x w i) else pv_B q) (pv_B (ws_B x w i))) = if … then 0 else …
  by_cases z : Uz_B ty (pu_B p) (pu_B q) (wu_B g w) (wv_B g w)=0
  --> z : Uz_B ty (pu_B p) (pu_B q) (wu_B g w) (wv_B g w) = 0
  · have this (j) : Um_B ty j (pu_B p) (pu_B q) (wu_B g w) (wv_B g w)=0 := by unfold Uz_B at z; unfold Um_B; split_ifs at z ⊢ <;> simp [U3_eq_B, U2_zero z]
    simp [z, this]
  --> z : ¬Uz_B ty (pu_B p) (pu_B q) (wu_B g w) (wv_B g w) = 0
  obtain ⟨c,d⟩ := (j3 _ (u p p1) _ (u q q1) w hw).resolve_left z
  --> c : ou_B g (oi_B g (pu_B p) (pu_B q)) = pu_B p;  d : ov_B g (oi_B g (pu_B p) (pu_B q)) = pu_B q
  simp only [U, F, c, d, if_neg z, mul_sum]; rw [sum_comm]; exact sc fun _ _ => sc fun _ _ => mul_left_comm ..
def Fg_B (a p q : ℕ) : ℝ := if a<NS_B then (if q=P2_B a then if p=P1_B a then 1 else 0 else 0) else fO_B (a-NS_B) p q
lemma P_lt_B (h : Int_B.Facts) {a} (ha : a<NS_B) : P1_B a<n_B ∧ P2_B a<n_B := by
  obtain ⟨-,-,x,-,y,-⟩ := h.2.2.1; have := y a ha; unfold P1_B P2_B; /-> x : nA_B ≤ n_B;  y : ∀ a < NS_B, ga_B a < nA_B ∧ gp_B a < n_B ∧ gs_B a < 2 ∧ gi_B (P1_B a) (P2_B a) = a;  this : ga_B a < nA_B ∧ gp_B a < n_B ∧ gs_B a < 2 ∧ gi_B (P1_B a) (P2_B a) = a  ⊢ (if gs_B a = 0 then ga_B a else gp_B a) < n_B ∧ (if gs_B a = 0 then gp_B a else ga_B a) < n_B -/ split_ifs <;> omega
lemma Fg_s_B (h : Int_B.Facts) {a} (ha : a<NS_B) (y : ℕ → ℕ → ℝ) : ∑ p ∈ range n_B, ∑ q ∈ range n_B, Fg_B a p q*y p q = y (P1_B a) (P2_B a) := by
  simp [Fg_B, ha, P_lt_B h ha]
lemma Rd_sym_B (a b) : Rd_B a b = Rd_B b a := by simp only [Rd_B, max_comm, min_comm, eq_comm]
set_option maxHeartbeats 600000 in
lemma R_near_B (hp : Pot.Facts) (h : Int_B.Facts) : ∀ a<NG_B, ∀ b<NG_B, |(∫ y, KK y*(gem n_B (Fg_B a) orb_B y*gem n_B (Fg_B b) orb_B y))-Rd_B a b| ≤ ee_B a*ee_B b := by
  have ⟨_,_,⟨ng,_,an,_,G,_⟩,_,_,_,sp,_,gS,uc,J1,J2,_⟩ := h
  --> left✝⁷ : (∀ u < nu_B, 0 < ua_B u ∧ ut_B u < 17) ∧ (∀ v < nv_B, 0 < vb_B v) ∧ (∀ p < np_B, pu_B p < nu_B ∧ pv_B p < nv_B) ∧ ∀ P < n_B, lo_B P + ln_B P ≤ np_B
  --> left✝⁶ : ∀ a < nv_B, ∀ b < nv_B, z1_B (zi_B a b) = a ∧ z2_B (zi_B a b) = b ∨ z1_B (zi_B a b) = b ∧ z2_B (zi_B a b) = a
  --> ng : NG_B = NS_B + nO_B * nO_B;  left✝⁵ : nO_B ≤ n_B;  an : nA_B ≤ n_B
  --> left✝⁴ : ∀ i < nO_B, ∀ j < nO_B, gi_B i j < NS_B
  --> G : ∀ a < NS_B, ga_B a < nA_B ∧ gp_B a < n_B ∧ gs_B a < 2 ∧ gi_B (P1_B a) (P2_B a) = a
  --> right✝¹ : ∀ p < n_B, ∀ q < n_B, NS_B ≤ gi_B p q ∨ P1_B (gi_B p q) = p ∧ P2_B (gi_B p q) = q
  --> left✝³ : ∀ p < n_B, ∀ q < n_B, ∀ a < nA_B, ∀ b < nA_B, b < a ∨ ok4_B a b p q = 1 ∧ ok4_B a p b q = 1 ∧ ok4_B a p q b = 1
  --> left✝² : (∀ b < nblk_B, ∀ k < bs_B b, bm_B b k < NG_B ∧ gl_B (bm_B b k) = b ∧ gq_B (bm_B b k) = k) ∧ (∀ a < NG_B, gl_B a < nblk_B ∧ gq_B a < bs_B (gl_B a) ∧ bm_B (gl_B a) (gq_B a) = a) ∧ ∀ a < NG_B, ∀ b < NG_B, gl_B a = gl_B b ∨ XX_B a b = 0
  --> left✝¹ : ∀ b < nblk_B, (psd (bs_B b) fun i j => Rb_B b i j - if i = j then 1e-6 else 0) ∧ psd (bs_B b) fun i j => Rb_B b i j + ∑ e ∈ range (rn_B b i), Rb_B b i (rq_B b i e) * XR_B b j (rq_B b i e)
  --> sp : ∀ s < np_B, (∀ e < cn_B s, cq_B s e < n_B ∧ ci_B s (cq_B s e) = e) ∧ ∀ q < n_B, ci_B s q < cn_B s ∧ cq_B s (ci_B s q) = q ∨ Cd_B q s = 0
  --> left✝ : ∀ b < nblk_B, ∀ s < bs_B b, (∀ e < rn_B b s, rq_B b s e < bs_B b ∧ ri_B b s (rq_B b s e) = e) ∧ ∀ q < bs_B b, ri_B b s q < rn_B b s ∧ rq_B b s (ri_B b s q) = q ∨ Rb_B b s q = 0
  --> gS : ∀ p < n_B, ∀ q < n_B, NS_B ≤ gi_B p q ∨ gi_B q p < NS_B
  --> uc : ∀ t < 2, ∀ a < nA_B, ∀ b < nA_B, ucl_B t a b < 7 * t + 7 ∧ 7 * t ≤ ucl_B t a b
  --> J1 : ∀ t < 2, ∀ g < 7, grp_B (7 * t + g) t (nA_B * nA_B) 0 = 1;  J2 : grp_B 14 2 0 nO_B = 1
  --> right✝ : True
  have fp (k) {r s} (hr : r<np_B) (hs : s<np_B) : fP_B k s r = ∑ p ∈ range n_B, (∑ q ∈ range n_B, fO_B k p q*Cd_B q s)*Cd_B p r := by
    have S {s} (hs : s<np_B) (f : ℕ → ℝ) := sparse1 (cq_B s) (ci_B s) (fun q => f q*Cd_B q s) (sp s hs).1 fun q hq => ((sp s hs).2 q hq).imp_right (mul_eq_zero_of_right _)
    --> S : ∀ {s : ℕ}, s < np_B → ∀ (f : ℕ → ℝ), ∑ r ∈ range n_B, f r * Cd_B r s = ∑ w ∈ range (cn_B s), f (cq_B s w) * Cd_B (cq_B s w) s
    rw [S hr]; /-> ⊢ fP_B k s r = ∑ w ∈ range (cn_B r), (∑ q ∈ range n_B, fO_B k (cq_B r w) q * Cd_B q s) * Cd_B (cq_B r w) r -/ exact sc fun e _ => by rw [S hs]; /-> e : ℕ;  x✝ : e < cn_B r  ⊢ fH_B k (cq_B r e) s * Cd_B (cq_B r e) r = (∑ w ∈ range (cn_B s), fO_B k (cq_B r e) (cq_B s w) * Cd_B (cq_B s w) s) * Cd_B (cq_B r e) r -/ rfl
  have nr {x a b} (h : near_B x a b=1) : |x-Rd_B a b| ≤ ee_B a*ee_B b := by simpa [near_B] using h
  have ex (ty) {p q a b} (p1 : p<n_B) (q1 : q<n_B) (ha : a<n_B) (hb : b<n_B) : IM KK ty (orb_B p) (orb_B q) (orb_B a) (orb_B b) = ∑ r ∈ range np_B, ∑ s ∈ range np_B, Cd_B a r*Cd_B b s*IM KK ty (orb_B p) (orb_B q) (pb_B r) (pb_B s) := by
    simp only [IM_sym _ _ _ _ (orb_B p)]
    --> ⊢ IM KK ty (orb_B a) (orb_B b) (orb_B p) (orb_B q) = ∑ x ∈ range np_B, ∑ x_1 ∈ range np_B, Cd_B a x * Cd_B b x_1 * IM KK ty (pb_B x) (pb_B x_1) (orb_B p) (orb_B q)
    rw [orb_d_B h ha, orb_d_B h hb, (IM_bil (kg0 hp) ty (orb_r_B h p p1) (orb_r_B h q q1)).ex (pb_r_B h) (pb_r_B h)]; /-> ⊢ ∑ i ∈ range np_B, Cd_B a i * ∑ j ∈ range np_B, Cd_B b j * IM KK ty (pb_B i) (pb_B j) (orb_B p) (orb_B q) = … -/ simp only [mul_sum, mul_assoc]
  suffices H : ∀ a<NG_B, ∀ b<NG_B, (NS_B≤b ∨ a<NS_B ∧ ga_B a≤ga_B b) → |(∫ y, KK y*(gem n_B (Fg_B a) orb_B y*gem n_B (Fg_B b) orb_B y))-Rd_B a b| ≤ ee_B a*ee_B b by
    --> H : ∀ a < NG_B, ∀ b < NG_B, NS_B ≤ b ∨ a < NS_B ∧ ga_B a ≤ ga_B b → |(∫ (y : Config 2), KK y * (gem n_B (Fg_B a) orb_B y * gem n_B (Fg_B b) orb_B y)) - Rd_B a b| ≤ ee_B a * ee_B b
    intro a ha b hb; by_cases c : NS_B≤b ∨ a<NS_B ∧ ga_B a≤ga_B b
    --> a : ℕ;  ha : a < NG_B;  b : ℕ;  hb : b < NG_B;  c : NS_B ≤ b ∨ a < NS_B ∧ ga_B a ≤ ga_B b
    · exact H a ha b hb c
    --> a : ℕ;  ha : a < NG_B;  b : ℕ;  hb : b < NG_B;  c : ¬(NS_B ≤ b ∨ a < NS_B ∧ ga_B a ≤ ga_B b)
    · rw [Rd_sym_B, mul_comm]; simp only [mul_comm (gem n_B (Fg_B a) _ _)]; /-> ⊢ |(∫ (y : Config 2), KK y * (gem n_B (Fg_B b) orb_B y * gem n_B (Fg_B a) orb_B y)) - Rd_B b a| ≤ ee_B b * ee_B a -/ exact H b hb a ha (by omega)
  intro a ha b hb c
  --> a : ℕ;  ha : a < NG_B;  b : ℕ;  hb : b < NG_B;  c : NS_B ≤ b ∨ a < NS_B ∧ ga_B a ≤ ga_B b
  rw [gem_gem (orb_r_B h) (slow_ker (kg0 hp))]
  --> ⊢ |∑ p ∈ range n_B, ∑ q ∈ range n_B, Fg_B a p q * ∑ r ∈ range n_B, ∑ s ∈ range n_B, Fg_B b r s * I4 KK (orb_B p) (orb_B q) (orb_B r) (orb_B s) - Rd_B a b| ≤ ee_B a * ee_B b
  have fg (k) : Fg_B (NS_B+k) = fO_B k := by ext; /-> ⊢ Fg_B (NS_B + k) x✝¹ x✝ = fO_B k x✝¹ x✝ -/ simp [Fg_B]
  rcases le_or_gt NS_B b with l|l
  --> l : NS_B ≤ b
  · obtain ⟨k,rfl⟩ := Nat.exists_eq_add_of_le l
    --> k : ℕ;  hb : NS_B + k < NG_B;  c : NS_B ≤ NS_B + k ∨ a < NS_B ∧ ga_B a ≤ ga_B (NS_B + k)
    --> l : NS_B ≤ NS_B + k
    --> ⊢ |∑ p ∈ range n_B, ∑ q ∈ range n_B, Fg_B a p q * ∑ r ∈ range n_B, ∑ s ∈ range n_B, Fg_B (NS_B + k) r s * … - Rd_B a (NS_B + k)| ≤ ee_B a * ee_B (NS_B + k)
    have hk : k<nO_B*nO_B := by omega
    have ox (k b) {p q} (p1 : p<n_B) (q1 : q<n_B) : ∑ r ∈ range n_B, ∑ s ∈ range n_B, fO_B k r s*I4 KK (orb_B p) (orb_B q) (orb_B r) (orb_B s) = Ox_B 2 k b (orb_B p) (orb_B q) := by
      refine (sc fun r hr => sc fun s hs => congrArg _ (ex 2 p1 q1 hr hs)).trans ?_
      --> ⊢ ∑ i ∈ range n_B, ∑ i_1 ∈ range n_B, fO_B k i i_1 * ∑ r ∈ range np_B, ∑ s ∈ range np_B, Cd_B i r * Cd_B i_1 s * IM KK 2 (orb_B p) (orb_B q) (pb_B r) (pb_B s) = Ox_B 2 k b (orb_B p) (orb_B q)
      simp only [Ox_B, FP_B, if_true, one_mul, mul_sum, sum_comm (s:=range n_B) (t:=range np_B)]
      --> ⊢ ∑ x ∈ range np_B, ∑ y ∈ range np_B, ∑ x_1 ∈ range n_B, ∑ x_2 ∈ range n_B, fO_B k x_1 x_2 * (Cd_B x_1 x * Cd_B x_2 y * IM KK 2 (orb_B p) (orb_B q) (pb_B x) (pb_B y)) = ∑ x ∈ range np_B, ∑ x_1 ∈ range np_B, fP_B k x_1 x * IM KK 2 (orb_B p) (orb_B q) (pb_B x) (pb_B x_1)
      refine sc fun _ hr => sc fun _ hs => ?_; simp only [fp k hr hs, sum_mul]; /-> hr : x✝¹ < np_B;  hs : x✝ < np_B  ⊢ ∑ x ∈ range n_B, ∑ x_1 ∈ range n_B, fO_B k x x_1 * (Cd_B x x✝¹ * Cd_B x_1 x✝ * IM KK 2 (orb_B p) (orb_B q) (pb_B x✝¹) (pb_B x✝)) = ∑ x ∈ range n_B, ∑ i ∈ range n_B, fO_B k x i * Cd_B i x✝ * Cd_B x x✝¹ * IM KK 2 (orb_B p) (orb_B q) (pb_B x✝¹) (pb_B x✝) -/ exact sc fun _ _ => sc fun _ _ => by ring
    obtain ⟨O,e,j1,j2⟩ : ∃ O : ℕ → ℕ → ℝ, (∀ p<n_B, ∀ q<n_B, ∑ r ∈ range n_B, ∑ s ∈ range n_B, fO_B k r s*I4 KK (orb_B p) (orb_B q) (orb_B r) (orb_B s) = O p q) ∧ (∀ c<NS_B, near_B (O (P1_B c) (P2_B c)) c (NS_B+k)=1) ∧ ∀ m<nO_B*nO_B, near_B (∑ p ∈ range n_B, ∑ q ∈ range n_B, fO_B m p q*O p q) (NS_B+m) (NS_B+k)=1 := by
      have i := Nat.div_lt_of_lt_mul hk; have j := Nat.mod_lt k (Nat.pos_of_lt_mul_left hk)
      --> i : k / nO_B < nO_B;  j : k % nO_B < nO_B
      rcases (grp_ok_B J2).2 _ i _ j with lt|J
      --> lt : k / nO_B < k % nO_B
      · have J := ((grp_ok_B J2).2 _ j _ i).resolve_left lt.not_gt
        --> J : job_B 14 (k % nO_B * nO_B + k / nO_B) 2 (k % nO_B * nO_B + k / nO_B) (k / nO_B * nO_B + k % nO_B) = 1
        rw [Nat.div_add_mod'] at J
        --> J : job_B 14 (k % nO_B * nO_B + k / nO_B) 2 (k % nO_B * nO_B + k / nO_B) k = 1
        obtain ⟨O,o,J,-⟩ := job_ok_B hp h J; have J := J.resolve_left (by simp) 1 (by simp)
        --> O : ℕ → ℕ → ℝ
        --> o : ∀ P < n_B, ∀ Q < n_B, O P Q = Ox_B 2 (k % nO_B * nO_B + k / nO_B) k (orb_B P) (orb_B Q)
        --> J✝ : 2 ≠ 2 ∨ ∀ e < 2, (∀ c < NS_B, near_B (if e = 0 then O (P1_B c) (P2_B c) else O (P2_B c) (P1_B c)) c (NS_B + if e = 0 then k % nO_B * nO_B + k / nO_B else k) = 1) ∧ ∀ k_1 < nO_B * nO_B, near_B (∑ p ∈ range n_B, ∑ q ∈ range n_B, fO_B k_1 p q * if e = 0 then O p q else O q p) (NS_B + k_1) (NS_B + if e = 0 then k % nO_B * nO_B + k / nO_B else k) = 1
        --> J : (∀ c < NS_B, near_B (if 1 = 0 then O (P1_B c) (P2_B c) else O (P2_B c) (P1_B c)) c (NS_B + if 1 = 0 then k % nO_B * nO_B + k / nO_B else k) = 1) ∧ ∀ k_1 < nO_B * nO_B, near_B (∑ p ∈ range n_B, ∑ q ∈ range n_B, fO_B k_1 p q * if 1 = 0 then O p q else O q p) (NS_B + k_1) (NS_B + if 1 = 0 then k % nO_B * nO_B + k / nO_B else k) = 1
        simp only [one_ne_zero, if_false] at J
        --> J : (∀ c < NS_B, near_B (O (P2_B c) (P1_B c)) c (NS_B + k) = 1) ∧ ∀ k_1 < nO_B * nO_B, near_B (∑ x ∈ range n_B, ∑ x_1 ∈ range n_B, fO_B k_1 x x_1 * O x_1 x) (NS_B + k_1) (NS_B + k) = 1
        refine ⟨fun p q => O q p, fun p p1 q q1 => ?_, J⟩
        --> p : ℕ;  p1 : p < n_B;  q : ℕ;  q1 : q < n_B  ⊢ … = (fun p q => O q p) p q
        simp only [o q q1 p p1, ← ox _ _ q1 p1]; rw [sum_comm]; refine sc fun r hr => sc fun s hs => ?_
        --> r : ℕ;  hr : r < n_B;  s : ℕ;  hs : s < n_B
        --> ⊢ fO_B k s r * I4 KK (orb_B p) (orb_B q) (orb_B s) (orb_B r) = fO_B (k % nO_B * nO_B + k / nO_B) r s * I4 KK (orb_B q) (orb_B p) (orb_B r) (orb_B s)
        rw [I4_sw, fO_B, fO_B, Nat.mul_add_mod_of_lt i, add_comm (_*_), Nat.add_mul_div_right _ _ (Nat.pos_of_lt_mul_left hk), Nat.div_eq_of_lt i, zero_add, Xs_sw_B]
        --> ⊢ (if gi_B s r < NS_B then 0 else Xs_B r s (k % nO_B) (k / nO_B)) * … = (if gi_B r s < NS_B then 0 else Xs_B r s (k % nO_B) (k / nO_B)) * I4 KK (orb_B q) (orb_B p) (orb_B r) (orb_B s)
        have u := gS r hr s hs; have v := gS s hs r hr; clear * - u v; congr 1; /-> u : NS_B ≤ gi_B r s ∨ gi_B s r < NS_B;  v : NS_B ≤ gi_B s r ∨ gi_B r s < NS_B  ⊢ … = if gi_B r s < NS_B then 0 else Xs_B r s (k % nO_B) (k / nO_B) -/ split_ifs <;> first | omega | rfl
      --> J : job_B 14 (k / nO_B * nO_B + k % nO_B) 2 (k / nO_B * nO_B + k % nO_B) (k % nO_B * nO_B + k / nO_B) = 1
      · rw [Nat.div_add_mod'] at J
        --> J : job_B 14 k 2 k (k % nO_B * nO_B + k / nO_B) = 1
        obtain ⟨O,o,J,-⟩ := job_ok_B hp h J; have J := J.resolve_left (by simp) 0 (by simp)
        --> O : ℕ → ℕ → ℝ
        --> o : ∀ P < n_B, ∀ Q < n_B, O P Q = Ox_B 2 k (k % nO_B * nO_B + k / nO_B) (orb_B P) (orb_B Q)
        --> J✝ : 2 ≠ 2 ∨ ∀ e < 2, (∀ c < NS_B, near_B (if e = 0 then O (P1_B c) (P2_B c) else O (P2_B c) (P1_B c)) c (NS_B + if e = 0 then k else k % nO_B * nO_B + k / nO_B) = 1) ∧ ∀ k_1 < nO_B * nO_B, near_B (∑ p ∈ range n_B, ∑ q ∈ range n_B, fO_B k_1 p q * if e = 0 then O p q else O q p) (NS_B + k_1) (NS_B + if e = 0 then k else k % nO_B * nO_B + k / nO_B) = 1
        --> J : (∀ c < NS_B, near_B (if 0 = 0 then O (P1_B c) (P2_B c) else O (P2_B c) (P1_B c)) c (NS_B + if 0 = 0 then k else k % nO_B * nO_B + k / nO_B) = 1) ∧ ∀ k_1 < nO_B * nO_B, near_B (∑ p ∈ range n_B, ∑ q ∈ range n_B, fO_B k_1 p q * if 0 = 0 then O p q else O q p) (NS_B + k_1) (NS_B + if 0 = 0 then k else k % nO_B * nO_B + k / nO_B) = 1
        simp only [if_true] at J
        --> J : (∀ c < NS_B, near_B (O (P1_B c) (P2_B c)) c (NS_B + k) = 1) ∧ ∀ k_1 < nO_B * nO_B, near_B (∑ x ∈ range n_B, ∑ x_1 ∈ range n_B, fO_B k_1 x x_1 * O x x_1) (NS_B + k_1) (NS_B + k) = 1
        exact ⟨O, fun p p1 q q1 => by rw [o p p1 q q1, ox _ _ p1 q1], J⟩
    rw [fg, sc fun p p1 => sc fun q q1 => congrArg _ (e p p1 q q1)]
    --> ⊢ |∑ i ∈ range n_B, ∑ i_1 ∈ range n_B, Fg_B a i i_1 * O i i_1 - Rd_B a (NS_B + k)| ≤ ee_B a * ee_B (NS_B + k)
    rcases le_or_gt NS_B a with l|l
    --> l : NS_B ≤ a
    · obtain ⟨m,rfl⟩ := Nat.exists_eq_add_of_le l; rw [fg]; /-> m : ℕ;  ha : NS_B + m < NG_B;  c : NS_B ≤ NS_B + k ∨ NS_B + m < NS_B ∧ ga_B (NS_B + m) ≤ ga_B (NS_B + k);  l : NS_B ≤ NS_B + m  ⊢ |∑ i ∈ range n_B, ∑ i_1 ∈ range n_B, fO_B m i i_1 * O i i_1 - Rd_B (NS_B + m) (NS_B + k)| ≤ ee_B (NS_B + m) * ee_B (NS_B + k) -/ exact nr (j2 m (by omega))
    --> l : a < NS_B
    · rw [Fg_s_B h l]; /-> ⊢ |O (P1_B a) (P2_B a) - Rd_B a (NS_B + k)| ≤ ee_B a * ee_B (NS_B + k) -/ exact nr (j1 a l)
  --> l : b < NS_B
  obtain ⟨la,le⟩ := c.resolve_left (by omega)
  --> la : a < NS_B;  le : ga_B a ≤ ga_B b
  obtain ⟨a1,a2,a3,-⟩ := G a la; obtain ⟨b1,b2,b3,-⟩ := G b l
  --> a1 : ga_B a < nA_B;  a2 : gp_B a < n_B;  a3 : gs_B a < 2;  b1 : ga_B b < nA_B;  b2 : gp_B b < n_B
  --> b3 : gs_B b < 2
  have u := uc ((gs_B a+gs_B b)%2) (by omega) _ b1 _ a1
  --> u : ucl_B ((gs_B a + gs_B b) % 2) (ga_B b) (ga_B a) < 7 * ((gs_B a + gs_B b) % 2) + 7 ∧ 7 * ((gs_B a + gs_B b) % 2) ≤ ucl_B ((gs_B a + gs_B b) % 2) (ga_B b) (ga_B a)
  have j := (grp_ok_B (J1 ((gs_B a+gs_B b)%2) (by omega) (ucl_B ((gs_B a+gs_B b)%2) (ga_B b) (ga_B a)-7*((gs_B a+gs_B b)%2)) (by omega))).1 (ga_B a+nA_B*ga_B b) (by clear * - a1 b1; /-> ⊢ ga_B a + nA_B * ga_B b < nA_B * nA_B -/ nlinarith)
  rw [Nat.add_mul_mod_self_left, Nat.mod_eq_of_lt a1, Nat.add_mul_div_left _ _ (by omega), Nat.div_eq_of_lt a1, zero_add] at j
  --> j : ucl_B ((gs_B a + gs_B b) % 2) (ga_B b) (ga_B a) ≠ 7 * ((gs_B a + gs_B b) % 2) + (ucl_B ((gs_B a + gs_B b) % 2) (ga_B b) (ga_B a) - 7 * ((gs_B a + gs_B b) % 2)) ∨ ga_B b < ga_B a ∨ job_B (7 * ((gs_B a + gs_B b) % 2) + (ucl_B ((gs_B a + gs_B b) % 2) (ga_B b) (ga_B a) - 7 * ((gs_B a + gs_B b) % 2))) (nO_B * nO_B + 2 * (ga_B a + nA_B * ga_B b) + (gs_B a + gs_B b) % 2) ((gs_B a + gs_B b) % 2) (ga_B b) (ga_B a) = 1
  obtain ⟨O,o,-,j⟩ := job_ok_B hp h ((j.resolve_left (by omega)).resolve_left (by omega))
  --> O : ℕ → ℕ → ℝ
  --> o : ∀ P < n_B, ∀ Q < n_B, O P Q = Ox_B ((gs_B a + gs_B b) % 2) (ga_B b) (ga_B a) (orb_B P) (orb_B Q)
  --> j : ∀ c < NS_B, ga_B c ≠ ga_B a ∨ ∀ d < NS_B, ga_B d ≠ ga_B b ∨ (gs_B c + gs_B d) % 2 ≠ (gs_B a + gs_B b) % 2 ∨ near_B (O (gp_B c) (gp_B d)) c d = 1
  have j := nr ((((j a la).resolve_left (by simp) b l).resolve_left (by simp)).resolve_left (by simp))
  --> j : |O (gp_B a) (gp_B b) - Rd_B a b| ≤ ee_B a * ee_B b
  simp only [o _ a2 _ b2, Ox_B, FP_B, if_neg (show (gs_B a+gs_B b)%2≠2 by omega), one_mul] at j
  --> j : |∑ x ∈ range np_B, ∑ x_1 ∈ range np_B, Cd_B (ga_B b) x * Cd_B (ga_B a) x_1 * IM KK ((gs_B a + gs_B b) % 2) (orb_B (gp_B a)) (orb_B (gp_B b)) (pb_B x) (pb_B x_1) - Rd_B a b| ≤ ee_B a * ee_B b
  rw [← ex _ a2 b2 (by omega) (by omega)] at j
  --> j : |IM KK ((gs_B a + gs_B b) % 2) (orb_B (gp_B a)) (orb_B (gp_B b)) (orb_B (ga_B b)) (orb_B (ga_B a)) - Rd_B a b| ≤ ee_B a * ee_B b
  rw [Fg_s_B h la, Fg_s_B h l]; convert j using 3; clear * - a3 b3
  --> ⊢ I4 KK (orb_B (P1_B a)) (orb_B (P2_B a)) (orb_B (P1_B b)) (orb_B (P2_B b)) = IM KK ((gs_B a + gs_B b) % 2) (orb_B (gp_B a)) (orb_B (gp_B b)) (orb_B (ga_B b)) (orb_B (ga_B a))
  unfold P1_B P2_B IM; /-> ⊢ I4 KK (orb_B (if gs_B a = 0 then ga_B a else gp_B a)) (orb_B (if gs_B a = 0 then gp_B a else ga_B a)) (orb_B (if gs_B b = 0 then ga_B b else gp_B b)) (orb_B (if gs_B b = 0 then gp_B b else ga_B b)) = if (gs_B a + gs_B b) % 2 = 0 then I4 KK (orb_B (gp_B a)) (orb_B (ga_B b)) (orb_B (gp_B b)) (orb_B (ga_B a)) else I4 KK (orb_B (gp_B a)) (orb_B (gp_B b)) (orb_B (ga_B b)) (orb_B (ga_B a)) -/ interval_cases gs_B a <;> interval_cases gs_B b <;> norm_num <;> first | (rw [I4_sw]; exact I4_24 ..) | exact I4_24 ..
set_option maxHeartbeats 300000 in
lemma X_quad_B (hc : Cer_B.Facts) (h : Int_B.Facts) (y : ℕ → ℕ → ℝ) :
    T4 n_B (fun p q r s => Xs_B p q r s*(y p q*y r s)) = quad NG_B XX_B fun a => ∑ p ∈ range n_B, ∑ q ∈ range n_B, Fg_B a p q*y p q := by
  have ⟨_,_,⟨ng,on',_,oo,G,G'⟩,ok0,_,_,_,_,gS,_⟩ := h
  --> left✝⁶ : (∀ u < nu_B, 0 < ua_B u ∧ ut_B u < 17) ∧ (∀ v < nv_B, 0 < vb_B v) ∧ (∀ p < np_B, pu_B p < nu_B ∧ pv_B p < nv_B) ∧ ∀ P < n_B, lo_B P + ln_B P ≤ np_B
  --> left✝⁵ : ∀ a < nv_B, ∀ b < nv_B, z1_B (zi_B a b) = a ∧ z2_B (zi_B a b) = b ∨ z1_B (zi_B a b) = b ∧ z2_B (zi_B a b) = a
  --> ng : NG_B = NS_B + nO_B * nO_B;  on' : nO_B ≤ n_B;  left✝⁴ : nA_B ≤ n_B
  --> oo : ∀ i < nO_B, ∀ j < nO_B, gi_B i j < NS_B
  --> G : ∀ a < NS_B, ga_B a < nA_B ∧ gp_B a < n_B ∧ gs_B a < 2 ∧ gi_B (P1_B a) (P2_B a) = a
  --> G' : ∀ p < n_B, ∀ q < n_B, NS_B ≤ gi_B p q ∨ P1_B (gi_B p q) = p ∧ P2_B (gi_B p q) = q
  --> ok0 : ∀ p < n_B, ∀ q < n_B, ∀ a < nA_B, ∀ b < nA_B, b < a ∨ ok4_B a b p q = 1 ∧ ok4_B a p b q = 1 ∧ ok4_B a p q b = 1
  --> left✝³ : (∀ b < nblk_B, ∀ k < bs_B b, bm_B b k < NG_B ∧ gl_B (bm_B b k) = b ∧ gq_B (bm_B b k) = k) ∧ (∀ a < NG_B, gl_B a < nblk_B ∧ gq_B a < bs_B (gl_B a) ∧ bm_B (gl_B a) (gq_B a) = a) ∧ ∀ a < NG_B, ∀ b < NG_B, gl_B a = gl_B b ∨ XX_B a b = 0
  --> left✝² : ∀ b < nblk_B, (psd (bs_B b) fun i j => Rb_B b i j - if i = j then 1e-6 else 0) ∧ psd (bs_B b) fun i j => Rb_B b i j + ∑ e ∈ range (rn_B b i), Rb_B b i (rq_B b i e) * XR_B b j (rq_B b i e)
  --> left✝¹ : ∀ s < np_B, (∀ e < cn_B s, cq_B s e < n_B ∧ ci_B s (cq_B s e) = e) ∧ ∀ q < n_B, ci_B s q < cn_B s ∧ cq_B s (ci_B s q) = q ∨ Cd_B q s = 0
  --> left✝ : ∀ b < nblk_B, ∀ s < bs_B b, (∀ e < rn_B b s, rq_B b s e < bs_B b ∧ ri_B b s (rq_B b s e) = e) ∧ ∀ q < bs_B b, ri_B b s q < rn_B b s ∧ rq_B b s (ri_B b s q) = q ∨ Rb_B b s q = 0
  --> gS : ∀ p < n_B, ∀ q < n_B, NS_B ≤ gi_B p q ∨ gi_B q p < NS_B
  --> right✝ : (∀ t < 2, ∀ a < nA_B, ∀ b < nA_B, ucl_B t a b < 7 * t + 7 ∧ 7 * t ≤ ucl_B t a b) ∧ (∀ t < 2, ∀ g < 7, grp_B (7 * t + g) t (nA_B * nA_B) 0 = 1) ∧ grp_B 14 2 0 nO_B = 1 ∧ True
  have gs' {p q} (hp : p<n_B) (hq : q<n_B) : gi_B p q<NS_B ↔ gi_B q p<NS_B := by have := gS p hp q hq; have := gS q hq p hp; /-> this✝ : NS_B ≤ gi_B p q ∨ gi_B q p < NS_B;  this : NS_B ≤ gi_B q p ∨ gi_B p q < NS_B -/ omega
  have o1 (p q r s) : ok4_B p q r s = ok4_B r s p q := by unfold ok4_B; rw [Xs_sym_B]; /-> ⊢ (if gi_B p q < NS_B ∧ gi_B r s < NS_B ∨ p < nO_B ∧ q < nO_B ∨ r < nO_B ∧ s < nO_B ∨ Xs_B r s p q = 0 then 1 else 0) = if gi_B r s < NS_B ∧ gi_B p q < NS_B ∨ r < nO_B ∧ s < nO_B ∨ p < nO_B ∧ q < nO_B ∨ Xs_B r s p q = 0 then 1 else 0 -/ exact if_congr (by clear * -; tauto) rfl rfl
  have o2 {p q r s} (hp : p<n_B) (hq : q<n_B) (hr : r<n_B) (hs : s<n_B) : ok4_B p q r s = ok4_B q p s r := by unfold ok4_B; rw [Xs_sw_B]; /-> ⊢ (if gi_B p q < NS_B ∧ gi_B r s < NS_B ∨ p < nO_B ∧ q < nO_B ∨ r < nO_B ∧ s < nO_B ∨ Xs_B q p s r = 0 then 1 else 0) = if gi_B q p < NS_B ∧ gi_B s r < NS_B ∨ q < nO_B ∧ p < nO_B ∨ s < nO_B ∧ r < nO_B ∨ Xs_B q p s r = 0 then 1 else 0 -/ exact if_congr (by rw [gs' hp hq, gs' hr hs]; clear * -; tauto) rfl rfl
  have ok (p) (hp : p<n_B) (q) (hq : q<n_B) (a) (ha : a<nA_B) (b) (hb : b<nA_B) : ok4_B a b p q=1 ∧ ok4_B a p b q=1 ∧ ok4_B a p q b=1 ∧ ok4_B p a b q=1 ∧ ok4_B p a q b=1 ∧ ok4_B p q a b=1 := by
    have A := ha.trans_le h.2.2.1.2.2.1; have B := hb.trans_le h.2.2.1.2.2.1
    --> A : a < n_B;  B : b < n_B
    rw [o2 hp A B hq, o2 hp A hq B, o1 p q]
    --> ⊢ ok4_B a b p q = 1 ∧ ok4_B a p b q = 1 ∧ ok4_B a p q b = 1 ∧ ok4_B a p q b = 1 ∧ ok4_B a p b q = 1 ∧ ok4_B a b p q = 1
    rcases ok0 p hp q hq a ha b hb with l|⟨x,y,z⟩
    --> l : b < a
    · obtain ⟨x,y,z⟩ := (ok0 q hq p hp b hb a ha).resolve_left l.not_gt
      --> x : ok4_B b a q p = 1;  y : ok4_B b q a p = 1;  z : ok4_B b q p a = 1
      rw [o2 B A hq hp] at x; rw [o1] at y z; rw [o2 hp A B hq] at z; /-> x : ok4_B a b p q = 1;  y : ok4_B a p b q = 1;  z : ok4_B a p q b = 1 -/ exact ⟨x,y,z,z,y,x⟩
    --> x : ok4_B a b p q = 1;  y : ok4_B a p b q = 1;  z : ok4_B a p q b = 1
    · exact ⟨x,y,z,z,y,x⟩
  have S (f : ℕ → ℕ → ℝ) : ∑ p ∈ range n_B, ∑ q ∈ range n_B, (if gi_B p q<NS_B then f p q else 0) = ∑ a ∈ range NS_B, f (P1_B a) (P2_B a) := by
    rw [sparse2 (m:=NS_B) (fun _ => 1) (fun a _ => P1_B a) (fun a _ => P2_B a) gi_B (fun _ _ => 0) _ (fun a ha e he => ⟨(P_lt_B h ha).1, (P_lt_B h ha).2, (G a ha).2.2.2, by omega⟩)]
    --> ⊢ (∑ w ∈ range NS_B, ∑ e ∈ range 1, if gi_B (P1_B w) (P2_B w) < NS_B then f (P1_B w) (P2_B w) else 0) = …
    · exact sc fun a ha => by simp [(G a ha).2.2.2, ha]
    --> ⊢ ∀ r < n_B, ∀ s < n_B, gi_B r s < NS_B ∧ 0 < 1 ∧ P1_B (gi_B r s) = r ∧ P2_B (gi_B r s) = s ∨ (if gi_B r s < NS_B then f r s else 0) = 0
    · intro p hp q hq; have := G' p hp q hq; split_ifs; left; omega; /-> p : ℕ;  hp : p < n_B;  q : ℕ;  hq : q < n_B;  this : NS_B ≤ gi_B p q ∨ P1_B (gi_B p q) = p ∧ P2_B (gi_B p q) = q;  h✝ : ¬gi_B p q < NS_B  ⊢ gi_B p q < NS_B ∧ 0 < 1 ∧ P1_B (gi_B p q) = p ∧ P2_B (gi_B p q) = q ∨ 0 = 0 -/ simp
  let B := fun p q r s => if p<nO_B then if q<nO_B then y p q*((if gi_B r s<NS_B then 0 else Xs_B r s p q)*y r s) else 0 else 0
  have e : T4 n_B (fun p q r s => Xs_B p q r s*(y p q*y r s)) = T4 n_B fun p q r s => (if gi_B p q<NS_B then if gi_B r s<NS_B then y p q*Xs_B p q r s*y r s else 0 else 0)+B p q r s+B r s p q := by
    refine sc fun p hp => sc fun q hq => sc fun r hr => sc fun s hs => ?_
    --> p : ℕ;  hp : p < n_B;  q : ℕ;  hq : q < n_B;  r : ℕ;  hr : r < n_B;  s : ℕ;  hs : s < n_B
    --> ⊢ (fun p q r s => Xs_B p q r s * (y p q * y r s)) p q r s = (fun p q r s => …) p q r s
    simp only [B, Xs_sym_B r s]
    --> ⊢ Xs_B p q r s * (y p q * y r s) = (… + if p < nO_B then if q < nO_B then y p q * ((if gi_B r s < NS_B then 0 else Xs_B p q r s) * y r s) else 0 else 0) + if r < nO_B then if s < nO_B then y r s * ((if gi_B p q < NS_B then 0 else Xs_B p q r s) * y p q) else 0 else 0
    by_cases z : Xs_B p q r s=0; /-> z : Xs_B p q r s = 0 -/ simp [z]
    --> z : ¬Xs_B p q r s = 0
    have z1 := @Xs_zero_B hc p q r s; have z2 := @Xs_zero_B hc q p s r; have z3 := @Xs_zero_B hc r s p q; have z4 := @Xs_zero_B hc s r q p
    --> z1 : nA_B ≤ q → nA_B ≤ r → nA_B ≤ s → Xs_B p q r s = 0
    --> z2 : nA_B ≤ p → nA_B ≤ s → nA_B ≤ r → Xs_B q p s r = 0
    --> z3 : nA_B ≤ s → nA_B ≤ p → nA_B ≤ q → Xs_B r s p q = 0
    --> z4 : nA_B ≤ r → nA_B ≤ q → nA_B ≤ p → Xs_B s r q p = 0
    rw [Xs_sw_B] at z2 z4; rw [Xs_sym_B] at z3 z4; simp only [z, imp_false] at z1 z2 z3 z4
    --> z1 : nA_B ≤ q → nA_B ≤ r → ¬nA_B ≤ s;  z2 : nA_B ≤ p → nA_B ≤ s → ¬nA_B ≤ r
    --> z3 : nA_B ≤ s → nA_B ≤ p → ¬nA_B ≤ q;  z4 : nA_B ≤ r → nA_B ≤ q → ¬nA_B ≤ p
    have : ok4_B p q r s=1 := by
      obtain ⟨a,b⟩|⟨a,b⟩|⟨a,b⟩|⟨a,b⟩|⟨a,b⟩|⟨a,b⟩ : p<nA_B∧q<nA_B ∨ p<nA_B∧r<nA_B ∨ p<nA_B∧s<nA_B ∨ q<nA_B∧r<nA_B ∨ q<nA_B∧s<nA_B ∨ r<nA_B∧s<nA_B := by omega
      exacts [(ok r hr s hs _ a _ b).1, (ok q hq s hs _ a _ b).2.1, (ok q hq r hr _ a _ b).2.2.1, (ok p hp s hs _ a _ b).2.2.2.1, (ok p hp r hr _ a _ b).2.2.2.2.1, (ok p hp q hq _ a _ b).2.2.2.2.2]
    have o1 := fun a b => oo p a q b; have o2 := fun a b => oo r a s b
    --> o1 : p < nO_B → q < nO_B → gi_B p q < NS_B;  o2 : r < nO_B → s < nO_B → gi_B r s < NS_B
    unfold ok4_B at this; clear * - this o1 o2 z; /-> this : (if gi_B p q < NS_B ∧ gi_B r s < NS_B ∨ p < nO_B ∧ q < nO_B ∨ r < nO_B ∧ s < nO_B ∨ Xs_B p q r s = 0 then 1 else 0) = 1 -/ grind
  rw [e, T4add, T4add, ← T4t _ B, add_assoc, ← two_mul]
  --> ⊢ (T4 n_B fun p q r s => if gi_B p q < NS_B then if gi_B r s < NS_B then y p q * Xs_B p q r s * y r s else 0 else 0) + 2 * T4 n_B B = …
  simp only [T4, B, sum_ite_irrel, sum_const_zero, S, sum_ext on']
  --> ⊢ ∑ a ∈ range NS_B, ∑ a_1 ∈ range NS_B, y (P1_B a) (P2_B a) * Xs_B (P1_B a) (P2_B a) (P1_B a_1) (P2_B a_1) * y (P1_B a_1) (P2_B a_1) + 2 * ∑ i ∈ range nO_B, ∑ i_1 ∈ range nO_B, ∑ x ∈ range n_B, ∑ x_1 ∈ range n_B, y i i_1 * ((if gi_B x x_1 < NS_B then 0 else Xs_B x x_1 i i_1) * y x x_1) = …
  rw [quad, ng, sum_range_add]; congr 1
  --> ⊢ … = ∑ x ∈ range NS_B, ∑ j ∈ range (NS_B + nO_B * nO_B), (∑ p ∈ range n_B, ∑ q ∈ range n_B, Fg_B x p q * y p q) * XX_B x j * ∑ p ∈ range n_B, ∑ q ∈ range n_B, Fg_B j p q * y p q
  · refine sc fun a ha => ?_
    --> a : ℕ;  ha : a < NS_B
    --> ⊢ … = ∑ j ∈ range (NS_B + nO_B * nO_B), (∑ p ∈ range n_B, ∑ q ∈ range n_B, Fg_B a p q * y p q) * XX_B a j * …
    rw [sum_range_add, sz (n:=nO_B*nO_B) fun k _ => by simp [XX_B, ha], add_zero]
    --> ⊢ … = ∑ x ∈ range NS_B, … * XX_B a x * ∑ p ∈ range n_B, ∑ q ∈ range n_B, Fg_B x p q * y p q
    exact sc fun b hb => by simp only [Fg_s_B h ha, Fg_s_B h hb, XX_B, if_pos ha, if_pos hb]
  --> ⊢ … = ∑ x ∈ range (nO_B * nO_B), ∑ j ∈ range (NS_B + nO_B * nO_B), (∑ p ∈ range n_B, ∑ q ∈ range n_B, Fg_B (NS_B + x) p q * y p q) * XX_B (NS_B + x) j * ∑ p ∈ range n_B, ∑ q ∈ range n_B, Fg_B j p q * y p q
  · rw [← sum_range_div_mod, mul_sum]; refine sc fun k hk => ?_
    --> k : ℕ;  hk : k < nO_B * nO_B
    --> ⊢ 2 * ∑ x ∈ range n_B, ∑ x_1 ∈ range n_B, y (k / nO_B) (k % nO_B) * ((if gi_B x x_1 < NS_B then 0 else Xs_B x x_1 (k / nO_B) (k % nO_B)) * y x x_1) = ∑ j ∈ range (NS_B + nO_B * nO_B), (∑ p ∈ range n_B, ∑ q ∈ range n_B, Fg_B (NS_B + k) p q * y p q) * XX_B (NS_B + k) j * …
    have i := Nat.div_lt_of_lt_mul hk; have j := Nat.mod_lt k (Nat.pos_of_lt_mul_left hk)
    --> i : k / nO_B < nO_B;  j : k % nO_B < nO_B
    have g := oo _ i _ j
    --> g : gi_B (k / nO_B) (k % nO_B) < NS_B
    obtain ⟨u,v⟩ := (G' _ (i.trans_le on') _ (j.trans_le on')).resolve_left (by omega)
    --> u : P1_B (gi_B (k / nO_B) (k % nO_B)) = k / nO_B;  v : P2_B (gi_B (k / nO_B) (k % nO_B)) = k % nO_B
    have l : ¬NS_B+k<NS_B := by omega
    simp only [XX_B, Nat.cast_ite, Nat.cast_ofNat, Nat.cast_zero, if_neg l, Nat.add_sub_cancel_left, mul_ite, ite_mul, mul_zero, zero_mul, sum_ite_eq', mem_range, if_pos (g.trans_le (Nat.le_add_right ..)), Fg_s_B h g, u, v]
    --> ⊢ (2 * ∑ x ∈ range n_B, ∑ x_1 ∈ range n_B, if gi_B x x_1 < NS_B then 0 else y (k / nO_B) (k % nO_B) * (Xs_B x x_1 (k / nO_B) (k % nO_B) * y x x_1)) = … * 2 * y (k / nO_B) (k % nO_B)
    simp only [Fg_B, if_neg l, Nat.add_sub_cancel_left, fO_B, ← mul_sum, ite_mul, zero_mul, ← mul_ite_zero]; simp only [mul_sum, mul_ite, mul_zero, sum_mul, ite_mul, zero_mul]; /-> ⊢ (∑ x ∈ range n_B, ∑ x_1 ∈ range n_B, if gi_B x x_1 < NS_B then 0 else 2 * (y (k / nO_B) (k % nO_B) * …)) = ∑ x ∈ range n_B, ∑ x_1 ∈ range n_B, if gi_B x x_1 < NS_B then 0 else Xs_B x x_1 (k / nO_B) (k % nO_B) * y x x_1 * 2 * y (k / nO_B) (k % nO_B) -/ exact sc fun _ _ => sc fun _ _ => by split_ifs <;> ring
lemma pair_B (hp : Pot.Facts) (hc : Cer_B.Facts) (h : Int_B.Facts) (u : Config 2 → ℝ) (hu : Test u) :
    0 ≤ (∫ y, (1/‖y 0-y 1‖+0.000001)*u y^2) + T4 n_B fun p q r s => Xs_B p q r s*((∫ y, orb_B p (y 0)*orb_B q (y 1)*u y)*∫ y, orb_B r (y 0)*orb_B s (y 1)*u y) := by
  rw [X_quad_B hc h fun p q => ∫ y, orb_B p (y 0)*orb_B q (y 1)*u y]
  --> ⊢ 0 ≤ … + quad NG_B XX_B fun a => ∑ p ∈ range n_B, ∑ q ∈ range n_B, Fg_B a p q * ∫ (y : Config 2), orb_B p (y 0) * orb_B q (y 1) * u y
  simp only [← gem_int (orb_r_B h) hu.trial.slow]
  --> ⊢ 0 ≤ … + quad NG_B XX_B fun a => ∫ (y : Config 2), gem n_B (Fg_B a) orb_B y * u y
  have ⟨_,_,_,_,⟨b1,b2,b3⟩,P,_,sp,_⟩ := h
  --> left✝⁴ : (∀ u < nu_B, 0 < ua_B u ∧ ut_B u < 17) ∧ (∀ v < nv_B, 0 < vb_B v) ∧ (∀ p < np_B, pu_B p < nu_B ∧ pv_B p < nv_B) ∧ ∀ P < n_B, lo_B P + ln_B P ≤ np_B
  --> left✝³ : ∀ a < nv_B, ∀ b < nv_B, z1_B (zi_B a b) = a ∧ z2_B (zi_B a b) = b ∨ z1_B (zi_B a b) = b ∧ z2_B (zi_B a b) = a
  --> left✝² : NG_B = NS_B + nO_B * nO_B ∧ nO_B ≤ n_B ∧ nA_B ≤ n_B ∧ (∀ i < nO_B, ∀ j < nO_B, gi_B i j < NS_B) ∧ (∀ a < NS_B, ga_B a < nA_B ∧ gp_B a < n_B ∧ gs_B a < 2 ∧ gi_B (P1_B a) (P2_B a) = a) ∧ ∀ p < n_B, ∀ q < n_B, NS_B ≤ gi_B p q ∨ P1_B (gi_B p q) = p ∧ P2_B (gi_B p q) = q
  --> left✝¹ : ∀ p < n_B, ∀ q < n_B, ∀ a < nA_B, ∀ b < nA_B, b < a ∨ ok4_B a b p q = 1 ∧ ok4_B a p b q = 1 ∧ ok4_B a p q b = 1
  --> b1 : ∀ b < nblk_B, ∀ k < bs_B b, bm_B b k < NG_B ∧ gl_B (bm_B b k) = b ∧ gq_B (bm_B b k) = k
  --> b2 : ∀ a < NG_B, gl_B a < nblk_B ∧ gq_B a < bs_B (gl_B a) ∧ bm_B (gl_B a) (gq_B a) = a
  --> b3 : ∀ a < NG_B, ∀ b < NG_B, gl_B a = gl_B b ∨ XX_B a b = 0
  --> P : ∀ b < nblk_B, (psd (bs_B b) fun i j => Rb_B b i j - if i = j then 1e-6 else 0) ∧ psd (bs_B b) fun i j => Rb_B b i j + ∑ e ∈ range (rn_B b i), Rb_B b i (rq_B b i e) * XR_B b j (rq_B b i e)
  --> left✝ : ∀ s < np_B, (∀ e < cn_B s, cq_B s e < n_B ∧ ci_B s (cq_B s e) = e) ∧ ∀ q < n_B, ci_B s q < cn_B s ∧ cq_B s (ci_B s q) = q ∨ Cd_B q s = 0
  --> sp : ∀ b < nblk_B, ∀ s < bs_B b, (∀ e < rn_B b s, rq_B b s e < bs_B b ∧ ri_B b s (rq_B b s e) = e) ∧ ∀ q < bs_B b, ri_B b s q < rn_B b s ∧ rq_B b s (ri_B b s q) = q ∨ Rb_B b s q = 0
  --> right✝ : (∀ p < n_B, ∀ q < n_B, NS_B ≤ gi_B p q ∨ gi_B q p < NS_B) ∧ (∀ t < 2, ∀ a < nA_B, ∀ b < nA_B, ucl_B t a b < 7 * t + 7 ∧ 7 * t ≤ ucl_B t a b) ∧ (∀ t < 2, ∀ g < 7, grp_B (7 * t + g) t (nA_B * nA_B) 0 = 1) ∧ grp_B 14 2 0 nO_B = 1 ∧ True
  obtain ⟨c,H⟩ := blocks (R:=Rm_B) (X:=XX_B) b1 b2 (fun a ha b hb ne => ⟨by simp [Rm_B, Rd_B, ne, ne_of_apply_ne _ ne], (b3 a ha b hb).resolve_left ne⟩) (fun a => ∫ y, gem n_B (Fg_B a) orb_B y*u y) fun b hb =>
    inv_bound (fun i j => by unfold Rm_B; rw [Rd_sym_B]; grind) (psd_congr (P b hb).1 fun i hi j hj => by simp [Rb_B, hi, hj]) (psd_congr (P b hb).2 fun i hi j hj => by
      --> b : ℕ;  hb : b < nblk_B;  i : ℕ;  hi : i < bs_B b;  j : ℕ;  hj : j < bs_B b
      --> ⊢ Rb_B b i j + ∑ e ∈ range (rn_B b i), Rb_B b i (rq_B b i e) * XR_B b j (rq_B b i e) = Rm_B (bm_B b i) (bm_B b j) + ∑ k ∈ range (bs_B b), Rm_B (bm_B b i) (bm_B b k) * ∑ l ∈ range (bs_B b), XX_B (bm_B b k) (bm_B b l) * Rm_B (bm_B b j) (bm_B b l)
      have S {s} (hs : s<bs_B b) (f : ℕ → ℝ) := sparse1 (rq_B b s) (ri_B b s) (fun q => f q*Rb_B b s q) (sp b hb s hs).1 fun q hq => ((sp b hb s hs).2 q hq).imp_right (mul_eq_zero_of_right _)
      --> S : ∀ {s : ℕ}, s < bs_B b → ∀ (f : ℕ → ℝ), ∑ r ∈ range (bs_B b), f r * Rb_B b s r = ∑ w ∈ range (rn_B b s), f (rq_B b s w) * Rb_B b s (rq_B b s w)
      simp only [mul_comm (Rb_B b i _)]; rw [← S hi (XR_B b j)]; congr 1; /-> ⊢ Rb_B b i j = Rm_B (bm_B b i) (bm_B b j) -/ simp [Rb_B, hi, hj]
      --> ⊢ ∑ r ∈ range (bs_B b), XR_B b j r * Rb_B b i r = …
      refine sc fun k hk => ?_; rw [mul_comm, XR_B, if_pos ⟨hj,hk⟩, ← S hj (Xb_B b k)]; congr 1; /-> k : ℕ;  hk : k < bs_B b  ⊢ Rb_B b i k = Rm_B (bm_B b i) (bm_B b k) -/ simp [Rb_B, hi, hk]
      --> k : ℕ;  hk : k < bs_B b  ⊢ ∑ r ∈ range (bs_B b), Xb_B b k r * Rb_B b j r = …
      exact sc fun l hl => by simp [Rb_B, Xb_B, hj, hk, hl])
  --> c : ℕ → ℝ
  --> H : 0 ≤ (2 * ∑ i ∈ range NG_B, c i * ∫ (y : Config 2), gem n_B (Fg_B i) orb_B y * u y) - quad NG_B Rm_B c + quad NG_B XX_B fun a => ∫ (y : Config 2), gem n_B (Fg_B a) orb_B y * u y
  have B := baz (n:=NG_B) (w:=fun y => 1/‖y 0-y 1‖+0.000001) (g:=fun a => gem n_B (Fg_B a) orb_B) (slow_ker (c:=kc) (kg0 hp)) (by fun_prop) hu.trial.rapid (fun _ _ => gem_r (orb_r_B h))
    (ae_distinct.mono fun y hy => q_ok hp (norm_pos_iff.2 (sub_ne_zero.2 (hy 0 1 (by decide))))) c
  --> B : (2 * ∑ i ∈ range NG_B, c i * ∫ (y : Config 2), gem n_B (Fg_B i) orb_B y * u y) - quad NG_B (fun i j => ∫ (y : Config 2), KK y * (gem n_B (Fg_B i) orb_B y * gem n_B (Fg_B j) orb_B y)) c ≤ ∫ (y : Config 2), (1 / ‖y 0 - y 1‖ + 1e-6) * u y ^ 2
  have N := quad_near (R_near_B hp h) c
  --> N : quad NG_B (fun i j => ∫ (y : Config 2), KK y * (gem n_B (Fg_B i) orb_B y * gem n_B (Fg_B j) orb_B y)) c ≤ quad NG_B Rd_B c + ∑ i ∈ range NG_B, ↑NG_B * ee_B i ^ 2 * c i ^ 2
  have : quad NG_B Rm_B c = quad NG_B Rd_B c+∑ i ∈ range NG_B, NG_B*ee_B i^2*c i^2 := by unfold Rm_B; /-> ⊢ quad NG_B (fun a b => Rd_B a b + if a = b then ↑NG_B * ee_B a ^ 2 else 0) c = … -/ rw [quad_add, quad_diagonal]
  linarith
end W
end
end

-- Module One_A
def One_A.Facts : Prop :=
  (∀ «m» : ℕ, «m» < (Numerics.«nM_A») → (∀ «x» : ℕ, «x» < (Numerics.«xn_A» «m») → (((0 : ℝ) < (Numerics.«ya_A» «m» (Numerics.«xu_A» «m» «x»))) ∧ (((0 : ℝ) < (Numerics.«yb_A» (Numerics.«xv_A» «m» «x»))) ∧ (((Numerics.«xm_A» ((Numerics.«xo_A» «m») + «x»)) = «m») ∧ … (the rest restates the numerics in Lean)
section
noncomputable section
namespace W
open QM Numerics Finset
def za_A (v o j : ℕ) (z : ℝ) : ℝ := ∑ c ∈ range (na_A o j), ak_A v o j c*Gaussian.line (ap_A v j) (ac_A v o j c) (aw_A j c) z
def ub_A (t : ℕ) (a : ℝ) (j : ℕ) (z : ℂ) : ℝ := ∑ c ∈ range (if j=1 then 2 else 1), bk_A (mo t) a j c*(Hh t z*G2 (bp_A a j) z*(‖z‖^2)^c)
def ef_A (t : ℕ) (a : ℝ) (v o : ℕ) : Space → ℝ := comb (nj_A o) (fun _ => 1) fun j x => ub_A t a j (cz x)*za_A v o j (x 2)
def po_A (o : ℕ) := pot (kap_A (min o 2)) (nc_A o) (oZ_A o) (oC_A o)
lemma bp_pos_A (hp : Pot.Facts) {a o j} (ha : 0<a) (hj : j<nj_A o) : 0<bp_A a j := by
  unfold bp_A; split_ifs; /-> h✝ : j < 2  ⊢ 0 < a -/ exact ha
  --> h✝ : ¬j < 2  ⊢ 0 < a + va (j - 2)
  exact add_pos_of_pos_of_nonneg ha (hp.2.2.1 _ (by unfold nj_A at hj; /-> hj : j < if o = 0 then 1 else nV + 2  ⊢ j - 2 < nV -/ split_ifs at hj <;> omega))
lemma term_r_A (hp : Pot.Facts) (t) {a v o} (ha : 0<a) (hv : 0<yb_A v) : ∀ j<nj_A o, Rapid fun x => ub_A t a j (cz x)*za_A v o j (x 2) := fun j hj => by
  --> ⊢ Rapid fun x => ub_A t a j (cz x) * za_A v o j (x.ofLp 2)
  simp only [ub_A, za_A, sum_mul_sum]; refine Rapid.sum _ fun c _ => Rapid.sum _ fun d _ => ?_
  --> c : ℕ;  x✝¹ : c ∈ range (if j = 1 then 2 else 1);  d : ℕ;  x✝ : d ∈ range (na_A o j)
  --> ⊢ Rapid fun x => bk_A (mo t) a j c * (Hh t (cz x) * G2 (bp_A a j) (cz x) * (‖cz x‖ ^ 2) ^ c) * (ak_A v o j d * Gaussian.line (ap_A v j) (ac_A v o j d) (aw_A j d) (x.ofLp 2))
  convert (trial_pg t (bp_pos_A hp ha hj) (show 0<ap_A v j from bp_pos_A hp hv hj) (ac_A v o j d)).rapid.mul_slow (g:=fun x => bk_A (mo t) a j c*ak_A v o j d*(x 0^2+x 1^2)^c*(x 2-ac_A v o j d)^aw_A j d) (by fun_prop) using 2
  --> x✝ : Space
  --> ⊢ bk_A (mo t) a j c * (Hh t (cz x✝) * G2 (bp_A a j) (cz x✝) * (‖cz x✝‖ ^ 2) ^ c) * (ak_A v o j d * Gaussian.line (ap_A v j) (ac_A v o j d) (aw_A j d) (x✝.ofLp 2)) = pg t (bp_A a j) (ap_A v j) (ac_A v o j d) x✝ * (bk_A (mo t) a j c * ak_A v o j d * (x✝.ofLp 0 ^ 2 + x✝.ofLp 1 ^ 2) ^ c * (x✝.ofLp 2 - ac_A v o j d) ^ aw_A j d)
  simp only [pg, G1, Gaussian.line, ncz]; /-> ⊢ bk_A (mo t) a j c * (… * (x✝.ofLp 0 ^ 2 + x✝.ofLp 1 ^ 2) ^ c) * (ak_A v o j d * (… * Real.exp (-ap_A v j * (x✝.ofLp 2 - ac_A v o j d) ^ 2))) = Hh t (cz x✝) * G2 (bp_A a j) (cz x✝) * Real.exp (-ap_A v j * (x✝.ofLp 2 - ac_A v o j d) ^ 2) * (bk_A (mo t) a j c * ak_A v o j d * (x✝.ofLp 0 ^ 2 + x✝.ofLp 1 ^ 2) ^ c * (x✝.ofLp 2 - ac_A v o j d) ^ aw_A j d) -/ ring
lemma ef0_A (t a v) : ef_A t a v 0 = pg t a (yb_A v) (yz_A v) := by
  ext; /-> x✝ : Space  ⊢ ef_A t a v 0 x✝ = pg t a (yb_A v) (yz_A v) x✝ -/ simp [ef_A, comb, nj_A, ub_A, za_A, na_A, ak_A, bk_A, bp_A, ap_A, ac_A, aw_A, Gaussian.line, pg, G1]
lemma ef_sd_A (hp : Pot.Facts) (t) {a v o} (ha : 0<a) (hv : 0<yb_A v) (ho : o≠0) : Sd (po_A o) (ef_A t a v 0) (ef_A t a v o) := by
  rw [ef0_A]; refine ⟨trial_pg _ ha hv _, comb_r (term_r_A hp t ha hv), fun f hf => ?_⟩
  --> f : Space → ℝ;  hf : Trial f  ⊢ form₁ (po_A o) (pg t a (yb_A v) (yz_A v)) f = ip (ef_A t a v o) f
  rw [po_A, sends_pg t ha hv _ (pot_s hp ..) hf, ip]; congr 1; ext x; congr 1
  --> x : Space
  --> ⊢ (pot (kap_A (min o 2)) (nc_A o) (oZ_A o) (oC_A o) x - 2 * a ^ 2 * ‖cz x‖ ^ 2 + 2 * a * (↑(mo t) + 1) - 2 * yb_A v ^ 2 * (x.ofLp 2 - yz_A v) ^ 2 + yb_A v) * pg t a (yb_A v) (yz_A v) x = ef_A t a v o x
  simp only [ef_A, comb, nj_A, if_neg ho, sum_range_succ', one_mul]
  --> ⊢ … = ∑ k ∈ range nV, ub_A t a (k + 1 + 1) (cz x) * za_A v o (k + 1 + 1) (x.ofLp 2) + ub_A t a (0 + 1) (cz x) * za_A v o (0 + 1) (x.ofLp 2) + ub_A t a 0 (cz x) * za_A v o 0 (x.ofLp 2)
  rw [sc (g:=fun j => -(∑ c ∈ range (nc_A o), oZ_A o c*(vc j*Real.exp (-va j*‖x-axis (oC_A o c)‖^2)))*pg t a (yb_A v) (yz_A v) x)]
  --> ⊢ … = ∑ i ∈ range nV, (-∑ c ∈ range (nc_A o), oZ_A o c * (vc i * Real.exp (-va i * ‖x - axis (oC_A o c)‖ ^ 2))) * pg t a (yb_A v) (yz_A v) x + … + …
  · rw [← sum_mul, sum_neg_distrib, sum_comm]
    --> ⊢ … = (-∑ y ∈ range (nc_A o), ∑ x_1 ∈ range nV, oZ_A o y * (vc x_1 * Real.exp (-va x_1 * ‖x - axis (oC_A o y)‖ ^ 2))) * pg t a (yb_A v) (yz_A v) x + … + …
    simp [ub_A, za_A, na_A, ak_A, bk_A, bp_A, ap_A, ac_A, aw_A, Gaussian.line, pg, G1, ho, s2, pot, Vg, mul_sum]; ring
  --> ⊢ ∀ i < nV, ub_A t a (i + 1 + 1) (cz x) * za_A v o (i + 1 + 1) (x.ofLp 2) = (-∑ c ∈ range (nc_A o), oZ_A o c * (vc i * Real.exp (-va i * ‖x - axis (oC_A o c)‖ ^ 2))) * pg t a (yb_A v) (yz_A v) x
  intro j hj
  --> j : ℕ;  hj : j < nV
  --> ⊢ ub_A t a (j + 1 + 1) (cz x) * za_A v o (j + 1 + 1) (x.ofLp 2) = (-∑ c ∈ range (nc_A o), oZ_A o c * (vc j * Real.exp (-va j * ‖x - axis (oC_A o c)‖ ^ 2))) * pg t a (yb_A v) (yz_A v) x
  have a0 : j+1+1≠0 := by omega
  have a1 : j+1+1≠1 := by omega
  have a2 : ¬j+1+1<2 := by omega
  simp only [ub_A, za_A, na_A, ak_A, bk_A, bp_A, ap_A, ac_A, aw_A, if_neg a0, if_neg a1, if_neg a2, show j+1+1-2=j from rfl, sum_range_one, mul_sum, ← sum_neg_distrib, sum_mul]
  --> ⊢ ∑ i ∈ range (nc_A o), 1 * (Hh t (cz x) * G2 (a + va j) (cz x) * (‖cz x‖ ^ 2) ^ 0) * (-oZ_A o i * vc j * Real.exp (-(yb_A v * va j / (yb_A v + va j)) * (yz_A v - oC_A o i) ^ 2) * Gaussian.line (yb_A v + va j) ((yb_A v * yz_A v + va j * oC_A o i) / (yb_A v + va j)) 0 (x.ofLp 2)) = ∑ i ∈ range (nc_A o), -(oZ_A o i * (vc j * Real.exp (-va j * ‖x - axis (oC_A o i)‖ ^ 2))) * pg t a (yb_A v) (yz_A v) x
  refine sc fun c _ => ?_
  --> c : ℕ;  x✝ : c < nc_A o
  --> ⊢ … * (-oZ_A o c * vc j * Real.exp (-(yb_A v * va j / (yb_A v + va j)) * (yz_A v - oC_A o c) ^ 2) * Gaussian.line (yb_A v + va j) ((yb_A v * yz_A v + va j * oC_A o c) / (yb_A v + va j)) 0 (x.ofLp 2)) = -(oZ_A o c * (vc j * Real.exp (-va j * ‖x - axis (oC_A o c)‖ ^ 2))) * pg t a (yb_A v) (yz_A v) x
  have := G1_mul (add_pos_of_pos_of_nonneg hv (hp.2.2.1 j hj)) (yz_A v) (oC_A o c) (x 2)
  --> this : G1 (yb_A v) (yz_A v) (x.ofLp 2) * G1 (va j) (oC_A o c) (x.ofLp 2) = Real.exp (-(yb_A v * va j / (yb_A v + va j)) * (yz_A v - oC_A o c) ^ 2) * G1 (yb_A v + va j) ((yb_A v * yz_A v + va j * oC_A o c) / (yb_A v + va j)) (x.ofLp 2)
  rw [nax, mul_add, Real.exp_add, G2_add]; simp only [pg, G1, G2, Gaussian.line] at this ⊢
  --> this : Real.exp (-yb_A v * (x.ofLp 2 - yz_A v) ^ 2) * Real.exp (-va j * (x.ofLp 2 - oC_A o c) ^ 2) = … * Real.exp (-(yb_A v + va j) * (x.ofLp 2 - (yb_A v * yz_A v + va j * oC_A o c) / (yb_A v + va j)) ^ 2)
  --> ⊢ (long)
  linear_combination (oZ_A o c*vc j*Hh t (cz x)*Real.exp (-a*‖cz x‖^2)*Real.exp (-va j*‖cz x‖^2))*this
def xf_A (t x : ℕ) := ef_A t (ya_A (mo t) (xu_A (mo t) x)) (xv_A (mo t) x) (xp_A (mo t) x)
def ff_A (t f : ℕ) := comb (fn_A (mo t) f) (fun k => co_A (fd_A (mo t) f+k)) fun k => xf_A t (fl_A (mo t) f+k)
lemma xf_ip_A (hp : Pot.Facts) (h : One_A.Facts) {s t x y} (hs : mo s<nM_A) (ht : mo t<nM_A) (hx : x<xn_A (mo s)) (hy : y<xn_A (mo t)) :
    ip (xf_A s x) (xf_A t y) = if s=t then XG_A (xo_A (mo s)+x) y else 0 := by
  obtain ⟨a1,a2,a3,a4,a5⟩ := h.1 _ hs _ hx; obtain ⟨b1,b2,-,-,b5⟩ := h.1 _ ht _ hy
  --> a1 : 0 < ya_A (mo s) (xu_A (mo s) x);  a2 : 0 < yb_A (xv_A (mo s) x)
  --> a3 : xm_A (xo_A (mo s) + x) = mo s;  a4 : xx_A (xo_A (mo s) + x) = x
  --> a5 : ∀ j < nj_A (xp_A (mo s) x), kv_A (KI_A (xv_A (mo s) x) (xp_A (mo s) x) + j) = xv_A (mo s) x ∧ ko_A (KI_A (xv_A (mo s) x) (xp_A (mo s) x) + j) = xp_A (mo s) x ∧ kj_A (KI_A (xv_A (mo s) x) (xp_A (mo s) x) + j) = j
  --> b1 : 0 < ya_A (mo t) (xu_A (mo t) y);  b2 : 0 < yb_A (xv_A (mo t) y)
  --> b5 : ∀ j < nj_A (xp_A (mo t) y), kv_A (KI_A (xv_A (mo t) y) (xp_A (mo t) y) + j) = xv_A (mo t) y ∧ ko_A (KI_A (xv_A (mo t) y) (xp_A (mo t) y) + j) = xp_A (mo t) y ∧ kj_A (KI_A (xv_A (mo t) y) (xp_A (mo t) y) + j) = j
  rw [xf_A, xf_A, ef_A, ef_A, ip_bil.ex (term_r_A hp _ a1 a2) (term_r_A hp _ b1 b2)]
  --> ⊢ (∑ i ∈ range (nj_A (xp_A (mo s) x)), 1 * ∑ j ∈ range (nj_A (xp_A (mo t) y)), 1 * ip (fun x_1 => ub_A s (ya_A (mo s) (xu_A (mo s) x)) i (cz x_1) * za_A (xv_A (mo s) x) (xp_A (mo s) x) i (x_1.ofLp 2)) fun x => ub_A t (ya_A (mo t) (xu_A (mo t) y)) j (cz x) * za_A (xv_A (mo t) y) (xp_A (mo t) y) j (x.ofLp 2)) = …
  simp only [one_mul]
  --> ⊢ (∑ x_1 ∈ range (nj_A (xp_A (mo s) x)), ∑ x_2 ∈ range (nj_A (xp_A (mo t) y)), ip (fun x_3 => ub_A s (ya_A (mo s) (xu_A (mo s) x)) x_1 (cz x_3) * za_A (xv_A (mo s) x) (xp_A (mo s) x) x_1 (x_3.ofLp 2)) fun x => ub_A t (ya_A (mo t) (xu_A (mo t) y)) x_2 (cz x) * za_A (xv_A (mo t) y) (xp_A (mo t) y) x_2 (x.ofLp 2)) = …
  refine (sc fun i hi => sc fun j hj => (?_ : _ = if s=t then UU_A (mo s) (xu_A (mo s) x) (xu_A (mo t) y) i j*Z1_A (KI_A (xv_A (mo s) x) (xp_A (mo s) x)+i) (KI_A (xv_A (mo t) y) (xp_A (mo t) y)+j) else 0)).trans ?_
  swap
  --> ⊢ (∑ i ∈ range (nj_A (xp_A (mo s) x)), ∑ i_1 ∈ range (nj_A (xp_A (mo t) y)), if s = t then UU_A (mo s) (xu_A (mo s) x) (xu_A (mo t) y) i i_1 * Z1_A (KI_A (xv_A (mo s) x) (xp_A (mo s) x) + i) (KI_A (xv_A (mo t) y) (xp_A (mo t) y) + i_1) else 0) = …
  · split_ifs with e; subst e; simp only [XG_A, a3, a4]; /-> e : ¬s = t  ⊢ ∑ x ∈ range (nj_A (xp_A (mo s) x)), ∑ x ∈ range (nj_A (xp_A (mo t) y)), 0 = 0 -/ simp
  --> i : ℕ;  hi : i < nj_A (xp_A (mo s) x);  j : ℕ;  hj : j < nj_A (xp_A (mo t) y)
  --> ⊢ (ip (fun x_1 => ub_A s (ya_A (mo s) (xu_A (mo s) x)) i (cz x_1) * za_A (xv_A (mo s) x) (xp_A (mo s) x) i (x_1.ofLp 2)) fun x => ub_A t (ya_A (mo t) (xu_A (mo t) y)) j (cz x) * za_A (xv_A (mo t) y) (xp_A (mo t) y) j (x.ofLp 2)) = if s = t then UU_A (mo s) (xu_A (mo s) x) (xu_A (mo t) y) i j * Z1_A (KI_A (xv_A (mo s) x) (xp_A (mo s) x) + i) (KI_A (xv_A (mo t) y) (xp_A (mo t) y) + j) else 0
  have sp (A B : ℂ → ℝ) (C D : ℝ → ℝ) : ip (fun x => A (cz x)*C (x 2)) (fun x => B (cz x)*D (x 2)) = (∫ z, A z*B z)*∫ z, C z*D z := by rw [← sep, ip]; congr 1; ext; /-> x✝ : Space  ⊢ A (cz x✝) * C (x✝.ofLp 2) * (B (cz x✝) * D (x✝.ofLp 2)) = A (cz x✝) * B (cz x✝) * (C (x✝.ofLp 2) * D (x✝.ofLp 2)) -/ ring
  have p := bp_pos_A hp a1 hi; have q := bp_pos_A hp b1 hj
  --> p : 0 < bp_A (ya_A (mo s) (xu_A (mo s) x)) i;  q : 0 < bp_A (ya_A (mo t) (xu_A (mo t) y)) j
  have p' : 0<ap_A _ _ := bp_pos_A hp a2 hi; have q' : 0<ap_A _ _ := bp_pos_A hp b2 hj
  --> p' : 0 < ap_A (xv_A (mo s) x) i;  q' : 0 < ap_A (xv_A (mo t) y) j
  rw [sp, ← ite_zero_mul]; congr 1
  --> ⊢ ∫ (z : ℂ), ub_A s (ya_A (mo s) (xu_A (mo s) x)) i z * ub_A t (ya_A (mo t) (xu_A (mo t) y)) j z = if s = t then … else 0
  · unfold ub_A
    --> ⊢ ∫ (z : ℂ), (∑ c ∈ range (if i = 1 then 2 else 1), bk_A (mo s) (ya_A (mo s) (xu_A (mo s) x)) i c * (Hh s z * G2 (bp_A (ya_A (mo s) (xu_A (mo s) x)) i) z * (‖z‖ ^ 2) ^ c)) * ∑ c ∈ range (if j = 1 then 2 else 1), bk_A (mo t) (ya_A (mo t) (xu_A (mo t) y)) j c * (Hh t z * G2 (bp_A (ya_A (mo t) (xu_A (mo t) y)) j) z * (‖z‖ ^ 2) ^ c) = …
    have e (p q z c d) : Hh s z*G2 p z*(‖z‖^2)^c*(Hh t z*G2 q z*(‖z‖^2)^d) = Hh s z*Hh t z*G2 (p+q) z*(‖z‖^2)^(c+d:ℕ) := by rw [G2_add]; /-> ⊢ … = Hh s z * Hh t z * (G2 p z * G2 q z) * (‖z‖ ^ 2) ^ (c + d) -/ ring
    rw [integral_sum_mul_sum _ _ _ _ fun c _ d _ => by simp only [e]; /-> c : ℕ;  x✝¹ : c ∈ range (if i = 1 then 2 else 1);  d : ℕ;  x✝ : d ∈ range (if j = 1 then 2 else 1)  ⊢ Integrable (fun x_1 => Hh s x_1 * Hh t x_1 * G2 (bp_A (ya_A (mo s) (xu_A (mo s) x)) i + bp_A (ya_A (mo t) (xu_A (mo t) y)) j) x_1 * (‖x_1‖ ^ 2) ^ (c + d)) volume -/ exact U1_int _ _ _ (add_pos p q)]
    --> ⊢ ∑ i_1 ∈ range (if i = 1 then 2 else 1), ∑ j_1 ∈ range (if j = 1 then 2 else 1), (bk_A (mo s) (ya_A (mo s) (xu_A (mo s) x)) i i_1 * ∫ (x_1 : ℂ), Hh s x_1 * G2 … x_1 * (‖x_1‖ ^ 2) ^ i_1 * (Hh t x_1 * G2 … x_1 * (‖x_1‖ ^ 2) ^ j_1)) * bk_A (mo t) (ya_A (mo t) (xu_A (mo t) y)) j j_1 = …
    simp only [e, U1_eq _ _ _ (add_pos p q)]
    --> ⊢ ∑ x_1 ∈ range (if i = 1 then 2 else 1), ∑ x_2 ∈ range (if j = 1 then 2 else 1), (bk_A (mo s) (ya_A (mo s) (xu_A (mo s) x)) i x_1 * if s = t then U1 (mo s) (x_1 + x_2) (bp_A (ya_A (mo s) (xu_A (mo s) x)) i + bp_A (ya_A (mo t) (xu_A (mo t) y)) j) else 0) * bk_A (mo t) (ya_A (mo t) (xu_A (mo t) y)) j x_2 = …
    by_cases e' : s=t
    --> e' : s = t
    · subst e'; simp only [if_true, UU_A]
    --> e' : ¬s = t
    · simp only [if_neg e', mul_zero, zero_mul, sum_const_zero]
  --> ⊢ ∫ (z : ℝ), za_A (xv_A (mo s) x) (xp_A (mo s) x) i z * za_A (xv_A (mo t) y) (xp_A (mo t) y) j z = …
  · unfold za_A
    --> ⊢ ∫ (z : ℝ), (∑ c ∈ range (na_A (xp_A (mo s) x) i), ak_A (xv_A (mo s) x) (xp_A (mo s) x) i c * Gaussian.line (ap_A (xv_A (mo s) x) i) (ac_A (xv_A (mo s) x) (xp_A (mo s) x) i c) (aw_A i c) z) * ∑ c ∈ range (na_A (xp_A (mo t) y) j), ak_A (xv_A (mo t) y) (xp_A (mo t) y) j c * Gaussian.line (ap_A (xv_A (mo t) y) j) (ac_A (xv_A (mo t) y) (xp_A (mo t) y) j c) (aw_A j c) z = …
    rw [integral_sum_mul_sum _ _ _ _ fun c _ d _ => line_int p' q' _ _ _ _]
    --> ⊢ ∑ i_1 ∈ range (na_A (xp_A (mo s) x) i), ∑ j_1 ∈ range (na_A (xp_A (mo t) y) j), (ak_A (xv_A (mo s) x) (xp_A (mo s) x) i i_1 * ∫ (x_1 : ℝ), Gaussian.line (ap_A (xv_A (mo s) x) i) (ac_A (xv_A (mo s) x) (xp_A (mo s) x) i i_1) (aw_A i i_1) x_1 * Gaussian.line (ap_A (xv_A (mo t) y) j) (ac_A (xv_A (mo t) y) (xp_A (mo t) y) j j_1) (aw_A j j_1) x_1) * ak_A (xv_A (mo t) y) (xp_A (mo t) y) j j_1 = …
    simp only [Gaussian.line_overlap (add_pos p' q'), Z1_A, tk_A, tc_A, a5 i hi, b5 j hj]
lemma XU_eq_A (h : One_A.Facts) {m x y} (hm : m<nM_A) (hx : x<xn_A m) (hy : y<xn_A m) (l : ¬Kx_A m x<Kx_A m y) : XU_A (xo_A m+x) y = XG_A (xo_A m+x) y := by
  obtain ⟨-,-,a,b,-⟩ := h.1 _ hm _ hx
  --> a : xm_A (xo_A m + x) = m;  b : xx_A (xo_A m + x) = x
  have v := h.2.2.2.2.2.2.2.2.1
  --> v : nV < 38
  simp only [XU_A, XG_A, a, b]; unfold Kx_A at l; rw [if_neg (by omega)]
  --> l : ¬KI_A (xv_A m x) (xp_A m x) < KI_A (xv_A m y) (xp_A m y)
  --> ⊢ ∑ x_1 ∈ range (nj_A (xp_A m x)), ∑ x_2 ∈ range (nj_A (xp_A m y)), UU_A m (xu_A m x) (xu_A m y) x_1 x_2 * Zu_A (KI_A (xv_A m x) (xp_A m x) + x_1) (KI_A (xv_A m y) (xp_A m y) + x_2) = ∑ x_1 ∈ range (nj_A (xp_A m x)), ∑ x_2 ∈ range (nj_A (xp_A m y)), UU_A m (xu_A m x) (xu_A m y) x_1 x_2 * Z1_A (KI_A (xv_A m x) (xp_A m x) + x_1) (KI_A (xv_A m y) (xp_A m y) + x_2)
  refine sc fun i _ => sc fun j hj => congrArg _ ?_
  --> i : ℕ;  x✝ : i < nj_A (xp_A m x);  j : ℕ;  hj : j < nj_A (xp_A m y)
  --> ⊢ Zu_A (KI_A (xv_A m x) (xp_A m x) + i) (KI_A (xv_A m y) (xp_A m y) + j) = Z1_A (KI_A (xv_A m x) (xp_A m x) + i) (KI_A (xv_A m y) (xp_A m y) + j)
  rw [Zu_A, if_neg (by unfold nj_A at hj; split_ifs at hj <;> omega)]; split_ifs with z; /-> z : kj_A (KI_A (xv_A m x) (xp_A m x) + i) = 0 ∨ kj_A (KI_A (xv_A m y) (xp_A m y) + j) = 0  ⊢ … = Z1_A (KI_A (xv_A m x) (xp_A m x) + i) (KI_A (xv_A m y) (xp_A m y) + j) -/ rfl
  --> z : ¬(kj_A (KI_A (xv_A m x) (xp_A m x) + i) = 0 ∨ kj_A (KI_A (xv_A m y) (xp_A m y) + j) = 0)
  --> ⊢ Zf_A (KI_A (xv_A m x) (xp_A m x) + i) (KI_A (xv_A m y) (xp_A m y) + j) = …
  rw [not_or] at z
  --> z : ¬kj_A (KI_A (xv_A m x) (xp_A m x) + i) = 0 ∧ ¬kj_A (KI_A (xv_A m y) (xp_A m y) + j) = 0
  have q (h u v) : qm_expansion 0 0 0 h u v = 1 := by rw [qm_expansion]; /-> ⊢ (if 0 + 0 < 0 then 0 else if 0 > 0 then (if 0 = 0 then 0 else h * qm_expansion (0 - 1) 0 (0 - 1) h u v) + u * qm_expansion (0 - 1) 0 0 h u v + ↑(0 + 1) * qm_expansion (0 - 1) 0 (0 + 1) h u v else if 0 > 0 then (if 0 = 0 then 0 else h * qm_expansion 0 (0 - 1) (0 - 1) h u v) + v * qm_expansion 0 (0 - 1) 0 h u v + ↑(0 + 1) * qm_expansion 0 (0 - 1) (0 + 1) h u v else 1) = 1 -/ simp
  simp only [Zf_A, Z1_A, tp_A, aw_A, if_neg z.1, if_neg z.2, qm_overlap, qm_product, q, mul_sum, sum_mul]
  exact sc fun _ _ => sc fun _ _ => by ring
lemma fl_lt_A (h : One_A.Facts) {m f k} (hm : m<nM_A) (hf : f< mF_A) (hk : k<fn_A m f) : fl_A m f+k<xn_A m := by have := h.2.1 m hm f hf; /-> this : fl_A m f + fn_A m f ≤ xn_A m -/ omega
lemma xf_r_A (hp : Pot.Facts) (h : One_A.Facts) {t f} (hm : mo t<nM_A) (hf : f< mF_A) : ∀ k<fn_A (mo t) f, Rapid (xf_A t (fl_A (mo t) f+k)) := fun _ hk =>
  have a := h.1 _ hm _ (fl_lt_A h hm hf hk); comb_r (term_r_A hp _ a.1 a.2.1)
lemma GI_eq_A (hp : Pot.Facts) (h : One_A.Facts) {s t f g} (hs : mo s<nM_A) (ht : mo t<nM_A) (hf : f< mF_A) (hg : g< mF_A) : GI_A s f t g = ip (ff_A s f) (ff_A t g) := by
  rw [ff_A, ff_A, ip_bil.ex (xf_r_A hp h hs hf) (xf_r_A hp h ht hg), sc fun k hk => congrArg _ (sc fun l hl => congrArg _ (xf_ip_A hp h hs ht (fl_lt_A h hs hf hk) (fl_lt_A h ht hg hl))), GI_A]
  --> ⊢ (if s = t then GR_A (mo s) f g else 0) = ∑ i ∈ range (fn_A (mo s) f), co_A (fd_A (mo s) f + i) * ∑ i_1 ∈ range (fn_A (mo t) g), co_A (fd_A (mo t) g + i_1) * if s = t then XG_A (xo_A (mo s) + (fl_A (mo s) f + i)) (fl_A (mo t) g + i_1) else 0
  split_ifs with e; swap; /-> e : ¬s = t  ⊢ 0 = ∑ x ∈ range (fn_A (mo s) f), co_A (fd_A (mo s) f + x) * ∑ x ∈ range (fn_A (mo t) g), co_A (fd_A (mo t) g + x) * 0 -/ simp
  --> e : s = t
  --> ⊢ GR_A (mo s) f g = ∑ x ∈ range (fn_A (mo s) f), co_A (fd_A (mo s) f + x) * ∑ x_1 ∈ range (fn_A (mo t) g), co_A (fd_A (mo t) g + x_1) * XG_A (xo_A (mo s) + (fl_A (mo s) f + x)) (fl_A (mo t) g + x_1)
  subst e; refine sc fun k hk => ?_
  --> ht : mo s < nM_A;  k : ℕ;  hk : k < fn_A (mo s) f
  --> ⊢ co_A (fd_A (mo s) f + k) * XH_A (xo_A (mo s) + (fl_A (mo s) f + k)) g = co_A (fd_A (mo s) f + k) * ∑ x ∈ range (fn_A (mo s) g), co_A (fd_A (mo s) g + x) * XG_A (xo_A (mo s) + (fl_A (mo s) f + k)) (fl_A (mo s) g + x)
  have x := fl_lt_A h hs hf hk
  --> x : fl_A (mo s) f + k < xn_A (mo s)
  simp only [XH_A, (h.1 _ hs _ x).2.2.1, (h.1 _ hs _ x).2.2.2.1]; refine congrArg _ (sc fun l hl => congrArg _ ?_)
  --> l : ℕ;  hl : l < fn_A (mo s) g
  --> ⊢ (if Kx_A (mo s) (fl_A (mo s) f + k) < Kx_A (mo s) (fl_A (mo s) g + l) then XU_A (xo_A (mo s) + (fl_A (mo s) g + l)) (fl_A (mo s) f + k) else XU_A (xo_A (mo s) + (fl_A (mo s) f + k)) (fl_A (mo s) g + l)) = XG_A (xo_A (mo s) + (fl_A (mo s) f + k)) (fl_A (mo s) g + l)
  have y := fl_lt_A h hs hg hl
  --> y : fl_A (mo s) g + l < xn_A (mo s)
  split_ifs with c; swap; /-> c : ¬Kx_A (mo s) (fl_A (mo s) f + k) < Kx_A (mo s) (fl_A (mo s) g + l)  ⊢ XU_A (xo_A (mo s) + (fl_A (mo s) f + k)) (fl_A (mo s) g + l) = XG_A (xo_A (mo s) + (fl_A (mo s) f + k)) (fl_A (mo s) g + l) -/ exact XU_eq_A h hs x y c
  --> c : Kx_A (mo s) (fl_A (mo s) f + k) < Kx_A (mo s) (fl_A (mo s) g + l)
  --> ⊢ XU_A (xo_A (mo s) + (fl_A (mo s) g + l)) (fl_A (mo s) f + k) = XG_A (xo_A (mo s) + (fl_A (mo s) f + k)) (fl_A (mo s) g + l)
  have a := xf_ip_A hp h hs hs x y; rw [ip_comm, xf_ip_A hp h hs hs y x, if_pos rfl, if_pos rfl] at a
  --> a : XG_A (xo_A (mo s) + (fl_A (mo s) g + l)) (fl_A (mo s) f + k) = XG_A (xo_A (mo s) + (fl_A (mo s) f + k)) (fl_A (mo s) g + l)
  rw [XU_eq_A h hs y x (by omega), a]
lemma snd_ok_A (hp : Pot.Facts) (h : One_A.Facts) {t f g o} (ho : o≠0) (J : snd_A (mo t) f g o=1) : mo t<nM_A ∧ f< mF_A ∧ g< mF_A ∧ Sd (po_A o) (ff_A t f) (ff_A t g) := by
  unfold snd_A at J
  --> J : (if mo t < nM_A ∧ f < mF_A ∧ g < mF_A ∧ fn_A (mo t) g = fn_A (mo t) f ∧ fd_A (mo t) g = fd_A (mo t) f ∧ ∀ k < fn_A (mo t) f, xp_A (mo t) (fl_A (mo t) f + k) = 0 ∧ xp_A (mo t) (fl_A (mo t) g + k) = o ∧ xu_A (mo t) (fl_A (mo t) g + k) = xu_A (mo t) (fl_A (mo t) f + k) ∧ xv_A (mo t) (fl_A (mo t) g + k) = xv_A (mo t) (fl_A (mo t) f + k) then 1 else 0) = 1
  obtain ⟨a,b,c,d,e,H⟩ := of_not_not fun n => absurd ((if_neg n).symm.trans J) (by decide)
  --> a : mo t < nM_A;  b : f < mF_A;  c : g < mF_A;  d : fn_A (mo t) g = fn_A (mo t) f
  --> e : fd_A (mo t) g = fd_A (mo t) f
  --> H : ∀ k < fn_A (mo t) f, xp_A (mo t) (fl_A (mo t) f + k) = 0 ∧ xp_A (mo t) (fl_A (mo t) g + k) = o ∧ xu_A (mo t) (fl_A (mo t) g + k) = xu_A (mo t) (fl_A (mo t) f + k) ∧ xv_A (mo t) (fl_A (mo t) g + k) = xv_A (mo t) (fl_A (mo t) f + k)
  refine ⟨a,b,c,?_⟩; rw [ff_A, ff_A, d, e]; refine Sd.comb (pot_s hp ..).weight fun k hk => ?_
  --> k : ℕ;  hk : k < fn_A (mo t) f
  --> ⊢ Sd (po_A o) (xf_A t (fl_A (mo t) f + k)) (xf_A t (fl_A (mo t) g + k))
  have p := h.1 _ a _ (fl_lt_A h a b hk)
  simp only [xf_A, H k hk]; /-> ⊢ Sd (po_A o) (ef_A t (ya_A (mo t) (xu_A (mo t) (fl_A (mo t) f + k))) (xv_A (mo t) (fl_A (mo t) f + k)) 0) (ef_A t (ya_A (mo t) (xu_A (mo t) (fl_A (mo t) f + k))) (xv_A (mo t) (fl_A (mo t) f + k)) o) -/ exact ef_sd_A hp _ p.1 p.2.1 ho
def ch_A (i : ℕ) := ff_A (ty_A i) (kx_A i)
lemma ch_orb_A (h : One_A.Facts) {p} (hp : p<n_A) : ch_A p = orb_A p := by
  obtain ⟨a,b⟩ := h.2.2.2.2.2.1 p hp
  --> a : fn_A (mo (ty_A p)) (kx_A p) = ln_A p * 2
  ext x; simp only [ch_A, ff_A, orb_A, comb, pb_A, vf_A, pr_eq, mul_sum, a]; rw [← sum_range_div_mod]
  --> x : Space
  --> ⊢ ∑ x_1 ∈ range (ln_A p * 2), co_A (fd_A (mo (ty_A p)) (kx_A p) + x_1) * xf_A (ty_A p) (fl_A (mo (ty_A p)) (kx_A p) + x_1) x = ∑ p_1 ∈ range (ln_A p * 2), C_A p (p_1 / 2) * (sg (vp_A (pv_A (lo_A p + p_1 / 2)) * (p_1 % 2)) * pg (ut_A (pu_A (lo_A p + p_1 / 2))) (ua_A (pu_A (lo_A p + p_1 / 2))) (vb_A (pv_A (lo_A p + p_1 / 2))) (sg (p_1 % 2) * vz_A (pv_A (lo_A p + p_1 / 2))) x)
  exact sc fun k hk => by simp only [xf_A, b k hk, ef0_A, mul_assoc]
lemma hyd_A (hp : Pot.Facts) (h : One_A.Facts) {c} (hc : c<1) {f} (hf : Trial f) : 0 ≤ form₁ (po_A (c+2)) f f+∑ i ∈ range nH_A, ip (ch_A (n_A+c*nH_A+i)) f^2 := by
  obtain ⟨a,b⟩ := h.2.2.2.1 c hc; obtain ⟨n1,n2,-⟩ := h.2.2.2.2.1
  --> a : ∀ i < nH_A, snd_A (mo (ty_A (n_A + c * nH_A + i))) (gu_A (n_A + c * nH_A + i)) (kx_A (n_A + c * nH_A + i)) (c + 2) = 1
  --> b : psd nH_A fun i j => -GI_A (ty_A (n_A + c * nH_A + i)) (kx_A (n_A + c * nH_A + i)) (ty_A (n_A + c * nH_A + j)) (gu_A (n_A + c * nH_A + j)) - ↑(if i = j then 1 else 0)
  --> n1 : ∑ l ∈ range nsh_A, ∑ k ∈ range (2 * l + 1), (nsh_A - l) ≤ nH_A
  --> n2 : 54e-4 * oZ_A 2 0 + 0.994 * (1.0021 / 0.994 * oZ_A 2 0 / (↑nsh_A + 1)) ^ 2 / 2 ≤ kap_A 2
  have S := fun i hi => snd_ok_A hp h (by simp) (a i hi)
  --> S : ∀ i < nH_A, mo (ty_A (n_A + c * nH_A + i)) < nM_A ∧ gu_A (n_A + c * nH_A + i) < mF_A ∧ kx_A (n_A + c * nH_A + i) < mF_A ∧ Sd (po_A (c + 2)) (ff_A (ty_A (n_A + c * nH_A + i)) (gu_A (n_A + c * nH_A + i))) (ff_A (ty_A (n_A + c * nH_A + i)) (kx_A (n_A + c * nH_A + i)))
  have I : IndexLE Trial (fun f => form₁ (po_A (c+2)) f f) nH_A := by
    refine few hp (n:=nsh_A) (by simp [oZ_A]; norm_num) (by simp [oZ_A]; norm_num) (le_trans (le_of_eq ?_) n1) (by simpa [oZ_A] using n2)
    --> ⊢ #(hydrogenShells nsh_A) = ∑ l ∈ range nsh_A, ∑ k ∈ range (2 * l + 1), (nsh_A - l)
    apply Nat.cast_injective (R:=ℝ); /-> ⊢ ↑(#(hydrogenShells nsh_A)) = ↑(∑ l ∈ range nsh_A, ∑ k ∈ range (2 * l + 1), (nsh_A - l)) -/ simpa using sum_hydrogenShells nsh_A fun _ => 1
  refine ((isL2Form_form₁ (pot_s hp ..).weight).toIsForm.finite_rank_le (d:=fun _ => 1) I (fun i hi => (S i hi).2.2.2.t) (by simp) (psd_congr b fun i hi j hj => ?_) f hf).trans_eq (congrArg _ (sc fun i hi => ?_))
  --> i : ℕ;  hi : i < nH_A;  j : ℕ;  hj : j < nH_A
  --> ⊢ -GI_A (ty_A (n_A + c * nH_A + i)) (kx_A (n_A + c * nH_A + i)) (ty_A (n_A + c * nH_A + j)) (gu_A (n_A + c * nH_A + j)) - ↑(if i = j then 1 else 0) = -form₁ (pot (kap_A (min (c + 2) 2)) (nc_A (c + 2)) (oZ_A (c + 2)) (oC_A (c + 2))) (ff_A (ty_A (n_A + c * nH_A + i)) (gu_A (n_A + c * nH_A + i))) (ff_A (ty_A (n_A + c * nH_A + j)) (gu_A (n_A + c * nH_A + j))) - if i = j then 1 else 0
  · rw [GI_eq_A hp h (S i hi).1 (S j hj).1 (S i hi).2.2.1 (S j hj).2.1, ← (S i hi).2.2.2.e _ (S j hj).2.2.2.t]; push_cast; /-> ⊢ (-form₁ (po_A (c + 2)) … … - if i = j then 1 else 0) = -form₁ (pot (kap_A (min (c + 2) 2)) (nc_A (c + 2)) (oZ_A (c + 2)) (oC_A (c + 2))) (ff_A (ty_A (n_A + c * nH_A + i)) (gu_A (n_A + c * nH_A + i))) (ff_A (ty_A (n_A + c * nH_A + j)) (gu_A (n_A + c * nH_A + j))) - if i = j then 1 else 0 -/ rfl
  --> i : ℕ;  hi : i < nH_A
  --> ⊢ form₁ (pot (kap_A (min (c + 2) 2)) (nc_A (c + 2)) (oZ_A (c + 2)) (oC_A (c + 2))) (ff_A (ty_A (n_A + c * nH_A + i)) (gu_A (n_A + c * nH_A + i))) f ^ 2 / 1 = …
  · rw [div_one, ch_A, ← (S i hi).2.2.2.e _ hf]; /-> ⊢ … = form₁ (po_A (c + 2)) (ff_A (ty_A (n_A + c * nH_A + i)) (gu_A (n_A + c * nH_A + i))) f ^ 2 -/ rfl
lemma lower_A (hp : Pot.Facts) (hc : Cer_A.Facts) (hi : Int_A.Facts) (h : One_A.Facts) :
    4*(-0.99998752*kap_A 1)+Elo_A-0.000006+nuclearRepulsion beryllium ≤ (molecule 4 2 beryllium).groundEnergy := by
  have ⟨_,_,a,_,⟨_,_,dp⟩,_,oS,P,_⟩ := h
  --> left✝⁵ : ∀ m < nM_A, ∀ x < xn_A m, 0 < ya_A m (xu_A m x) ∧ 0 < yb_A (xv_A m x) ∧ xm_A (xo_A m + x) = m ∧ xx_A (xo_A m + x) = x ∧ ∀ j < nj_A (xp_A m x), kv_A (KI_A (xv_A m x) (xp_A m x) + j) = xv_A m x ∧ ko_A (KI_A (xv_A m x) (xp_A m x) + j) = xp_A m x ∧ kj_A (KI_A (xv_A m x) (xp_A m x) + j) = j
  --> left✝⁴ : ∀ m < nM_A, ∀ f < mF_A, fl_A m f + fn_A m f ≤ xn_A m
  --> a : ∀ i < NC_A, kx_A i < mF_A ∧ snd_A (mo (ty_A i)) (kw_A i) (kh_A i) 1 = 1
  --> left✝³ : ∀ c < 1, (∀ i < nH_A, snd_A (mo (ty_A (n_A + c * nH_A + i))) (gu_A (n_A + c * nH_A + i)) (kx_A (n_A + c * nH_A + i)) (c + 2) = 1) ∧ psd nH_A fun i j => -GI_A (ty_A (n_A + c * nH_A + i)) (kx_A (n_A + c * nH_A + i)) (ty_A (n_A + c * nH_A + j)) (gu_A (n_A + c * nH_A + j)) - ↑(if i = j then 1 else 0)
  --> left✝² : ∑ l ∈ range nsh_A, ∑ k ∈ range (2 * l + 1), (nsh_A - l) ≤ nH_A
  --> left✝¹ : 54e-4 * oZ_A 2 0 + 0.994 * (1.0021 / 0.994 * oZ_A 2 0 / (↑nsh_A + 1)) ^ 2 / 2 ≤ kap_A 2
  --> dp : 0 < dl_A;  oS : psd n_A fun p q => ↑(if p = q then 1 else 0) - Sx_A p q
  --> P : psd NC_A fun i j => (GI_A (ty_A i) (kh_A i) (ty_A j) (kw_A j) - GI_A (ty_A i) (kh_A i) (ty_A j) (kh_A j) / dl_A - if i < n_A then if j < n_A then MM_A i j / 0.99998752 else 0 else 0) + ∑ l ∈ range NC_A, (Cg_A i l * Sy_A j l - Sv_A i l * Sw_A j l)
  --> right✝ : nV < 38 ∧ True
  have S := fun i hi => snd_ok_A hp h one_ne_zero (a i hi).2
  --> S : ∀ i < NC_A, mo (ty_A i) < nM_A ∧ kw_A i < mF_A ∧ kh_A i < mF_A ∧ Sd (po_A 1) (ff_A (ty_A i) (kw_A i)) (ff_A (ty_A i) (kh_A i))
  have le : n_A ≤ NC_A := Nat.le_add_right ..
  have G {i j f g} (hi : i<NC_A) (hj : j<NC_A) := @GI_eq_A hp h _ _ f g (S i hi).1 (S j hj).1
  --> G : ∀ {i j f g : ℕ}, i < NC_A → j < NC_A → f < mF_A → g < mF_A → GI_A (ty_A i) f (ty_A j) g = ip (ff_A (ty_A i) f) (ff_A (ty_A j) g)
  refine lift_all (N:=4) (by simp) (orb_r_A hi) (psd_congr oS fun p p1 q q1 => ?_) (fun u hu => ?_) (pair_A hp hc hi) (cert_A hc) (by simp [Fin.sum_univ_succ]; /-> ⊢ 1e-6 + ((1 + 1) * 1e-6 + (1 + 1 + 1) * 1e-6) = 6e-6 -/ norm_num)
  --> p : ℕ;  p1 : p < n_A;  q : ℕ;  q1 : q < n_A
  --> ⊢ ↑(if p = q then 1 else 0) - Sx_A p q = SpinOrbitals.δ p q - ∫ (x : Space), orb_A p x * orb_A q x
  · rw [← ch_orb_A h p1, ← ch_orb_A h q1, Sx_A, G (by omega) (by omega) (a p (by omega)).1 (a q (by omega)).1]; push_cast; /-> ⊢ (if p = q then 1 else 0) - ip (ff_A (ty_A p) (kx_A p)) (ff_A (ty_A q) (kx_A q)) = SpinOrbitals.δ p q - ∫ (x : Space), ch_A p x * ch_A q x -/ rfl
  --> u : Space → ℝ;  hu : Test u
  --> ⊢ ((-0.99998752 * kap_A 1 * ∫ (x : Space), u x ^ 2) + quad n_A MM_A fun p => ∫ (x : Space), orb_A p x * u x) ≤ form₁ (fun x => -(List.map (fun n => n.1 / ‖x - n.2‖) beryllium).sum) u u
  have st := step (pot_s hp ..).weight dp (χ:=ch_A) (w:=ww_A) (C:=Cg_A) (M:=fun i j => if i<n_A then if j<n_A then MM_A i j/0.99998752 else 0 else 0) (fun i hi => (S i hi).2.2.2) (fun i hi => comb_r (xf_r_A hp h (S i hi).1 (a i hi).1)) ?_ (psd_congr P fun i hi j hj => ?_) hu.trial
  --> st : (quad NC_A (fun i j => if i < n_A then if j < n_A then MM_A i j / 0.99998752 else 0 else 0) fun i => ip (ch_A i) u) ≤ form₁ (pot (kap_A (min 1 2)) (nc_A 1) (oZ_A 1) (oC_A 1)) u u
  · have e : quad n_A MM_A (fun p => ∫ x, orb_A p x*u x) = 0.99998752*∑ i ∈ range n_A, ∑ j ∈ range n_A, ip (ch_A i) u*(MM_A i j/0.99998752)*ip (ch_A j) u := by
      simp only [mul_sum]; /-> ⊢ … = ∑ x ∈ range n_A, ∑ i ∈ range n_A, 0.99998752 * (ip (ch_A x) u * (MM_A x i / 0.99998752) * ip (ch_A i) u) -/ exact sc fun i hi => sc fun j hj => by simp only [ch_orb_A h hi, ch_orb_A h hj, ip]; /-> i : ℕ;  hi : i < n_A;  j : ℕ;  hj : j < n_A  ⊢ (∫ (x : Space), orb_A i x * u x) * MM_A i j * ∫ (x : Space), orb_A j x * u x = 0.99998752 * ((∫ (x : Space), orb_A i x * u x) * (MM_A i j / 0.99998752) * ∫ (x : Space), orb_A j x * u x) -/ ring
    simp only [quad, mul_ite, ite_mul, mul_zero, zero_mul, sum_ite_irrel, sum_const_zero, sum_ext le] at st
    --> st : ∑ i ∈ range n_A, ∑ i_1 ∈ range n_A, ip (ch_A i) u * (MM_A i i_1 / 0.99998752) * ip (ch_A i_1) u ≤ …
    rw [form_pot hp _ _ _ _ hu.trial] at st; rw [e, form₁_self (by fun_prop) hu.trial]; clear e
    --> st : … ≤ ((∫ (x : Space), gradSq u x) / 2 + kap_A (min 1 2) * ∫ (x : Space), u x ^ 2) - ∑ c ∈ range (nc_A 1), oZ_A 1 c * ∫ (x : Space), Vg (oC_A 1 c) x * u x ^ 2
    --> ⊢ … + 0.99998752 * ∑ i ∈ range n_A, ∑ j ∈ range n_A, ip (ch_A i) u * (MM_A i j / 0.99998752) * ip (ch_A j) u ≤ (∫ (x : Space), gradSq u x) / 2 + ∫ (x : Space), … * u x ^ 2
    have e (x : Space) : -((beryllium).map fun n => n.1/‖x-n.2‖).sum*u x^2 = -4*(1/‖x-axis 0‖*u x^2) := by
      simp only [beryllium, List.map, List.sum_cons, List.sum_nil, axis]; /-> ⊢ -(4 / ‖x - !₂[0, 0, 0]‖ + 0) * u x ^ 2 = -4 * (1 / ‖x - !₂[0, 0, 0]‖ * u x ^ 2) -/ ring
    simp only [e]; simp (disch := fun_prop) only [integral_add, integral_const_mul]
    --> ⊢ … ≤ (∫ (x : Space), gradSq u x) / 2 + -4 * ∫ (a : Space), 1 / ‖a - axis 0‖ * u a ^ 2
    simp [nc_A, oZ_A, oC_A, Cn_A, sum_range_succ] at st
    --> st : … ≤ ((∫ (x : Space), gradSq u x) / 2 + kap_A 1 * ∫ (x : Space), u x ^ 2) - 4 / 0.99998752 * ∫ (x : Space), Vg 0 x * u x ^ 2
    linarith [(Vg_b hp 0 hu).1, (Vg_b hp 2.507 hu).1, (Vg_b hp (-2.507) hu).1]
  --> ⊢ ∀ (f : Space → ℝ), Trial f → dl_A * ip f f - ∑ l ∈ range NC_A, ww_A l * ip (ch_A l) f ^ 2 ≤ form₁ (pot (kap_A (min 1 2)) (nc_A 1) (oZ_A 1) (oC_A 1)) f f
  · intro f hf
    --> f : Space → ℝ;  hf : Trial f
    have H := fun c hc => hyd_A hp h (c:=c) hc hf
    --> H : ∀ c < 1, 0 ≤ form₁ (po_A (c + 2)) f f + ∑ i ∈ range nH_A, ip (ch_A (n_A + c * nH_A + i)) f ^ 2
    have w0 : ∑ l ∈ range n_A, ww_A l*ip (ch_A l) f^2 = 0 := sz fun l hl => by simp [ww_A, hl]
    have w (c) (hc : c<1) : ∑ i ∈ range nH_A, ww_A (n_A+c*nH_A+i)*ip (ch_A (n_A+c*nH_A+i)) f^2 = (1)*∑ i ∈ range nH_A, ip (ch_A (n_A+c*nH_A+i)) f^2 := by
      rw [mul_sum]; refine sc fun i hi => ?_; congr 1; unfold ww_A; clear * - hc hi; /-> i : ℕ;  hi : i < nH_A  ⊢ ↑(if n_A + c * nH_A + i < n_A then 0 else 1) = 1 -/ interval_cases c <;> split_ifs <;> first | omega | rfl | contradiction | exact Nat.cast_one
    have sp (F : ℕ → ℝ) (k) : ∑ l ∈ range (n_A+k*nH_A), F l = ∑ l ∈ range n_A, F l+∑ c ∈ range k, ∑ i ∈ range nH_A, F (n_A+c*nH_A+i) := by
      induction k with
      --> ⊢ ∑ l ∈ range (n_A + 0 * nH_A), F l = ∑ l ∈ range n_A, F l + ∑ c ∈ range 0, …
      | zero => simp
      --> ih : ∑ l ∈ range (n_A + k * nH_A), F l = ∑ l ∈ range n_A, F l + ∑ c ∈ range k, ∑ i ∈ range nH_A, F (n_A + c * nH_A + i)
      --> ⊢ ∑ l ∈ range (n_A + (k + 1) * nH_A), F l = ∑ l ∈ range n_A, F l + ∑ c ∈ range (k + 1), …
      | succ k ih => rw [Nat.succ_mul, ← add_assoc, sum_range_add, ih, sum_range_succ, add_assoc]
    rw [NC_A, sp, w0, sc w, ip_self, dl_A]
    --> ⊢ ((kap_A 1 - kap_A 2) * ∫ (x : Space), f x ^ 2) - (0 + ∑ i ∈ range 1, 1 * ∑ i_1 ∈ range nH_A, ip (ch_A (n_A + i * nH_A + i_1)) f ^ 2) ≤ …
    have h0 := H 0 (by simp)
    --> h0 : 0 ≤ form₁ (po_A (0 + 2)) f f + ∑ i ∈ range nH_A, ip (ch_A (n_A + 0 * nH_A + i)) f ^ 2
    simp only [po_A, form_pot hp _ _ _ _ hf] at h0  ⊢
    --> h0 : 0 ≤ (((∫ (x : Space), gradSq f x) / 2 + kap_A (min (0 + 2) 2) * ∫ (x : Space), f x ^ 2) - ∑ c ∈ range (nc_A (0 + 2)), oZ_A (0 + 2) c * ∫ (x : Space), Vg (oC_A (0 + 2) c) x * f x ^ 2) + …
    --> ⊢ … ≤ ((∫ (x : Space), gradSq f x) / 2 + kap_A (min 1 2) * ∫ (x : Space), f x ^ 2) - ∑ c ∈ range (nc_A 1), oZ_A 1 c * ∫ (x : Space), Vg (oC_A 1 c) x * f x ^ 2
    simp [nc_A, oZ_A, oC_A, Cn_A, sum_range_succ] at h0  ⊢; /-> h0 : 0 ≤ (((∫ (x : Space), gradSq f x) / 2 + kap_A 2 * ∫ (x : Space), f x ^ 2) - 4 / 0.99998752 * ∫ (x : Space), Vg 0 x * f x ^ 2) + ∑ x ∈ range nH_A, ip (ch_A (n_A + x)) f ^ 2  ⊢ (kap_A 1 - kap_A 2) * ∫ (x : Space), f x ^ 2 ≤ (((∫ (x : Space), gradSq f x) / 2 + kap_A 1 * ∫ (x : Space), f x ^ 2) - 4 / 0.99998752 * ∫ (x : Space), Vg 0 x * f x ^ 2) + ∑ x ∈ range nH_A, ip (ch_A (n_A + x)) f ^ 2 -/ linarith
  --> i : ℕ;  hi : i < NC_A;  j : ℕ;  hj : j < NC_A  ⊢ (long)
  · rw [G hi hj (S i hi).2.2.1 (S j hj).2.1, G hi hj (S i hi).2.2.1 (S j hj).2.2.1]; congr 1; refine sc fun l hl => ?_
    --> l : ℕ;  hl : l < NC_A
    --> ⊢ Cg_A i l * Sy_A j l - Sv_A i l * Sw_A j l = Cg_A i l * (2 * ((if j = l then 1 else 0) - ip (ch_A l) (ff_A (ty_A j) (kw_A j))) + (2 * ip (ch_A l) (ff_A (ty_A j) (kh_A j)) - ∑ k ∈ range NC_A, Cg_A j k * ip (ch_A l) (ch_A k)) / dl_A) - ((if i = l then 1 else 0) - ip (ch_A l) (ff_A (ty_A i) (kw_A i))) * (ww_A l * ((if j = l then 1 else 0) - ip (ch_A l) (ff_A (ty_A j) (kw_A j))))
    simp only [Sy_A, Sw_A, Sv_A, Sx_A]
    --> ⊢ Cg_A i l * (2 * (↑(if j = l then 1 else 0) - GI_A (ty_A l) (kx_A l) (ty_A j) (kw_A j)) + (2 * GI_A (ty_A l) (kx_A l) (ty_A j) (kh_A j) - ∑ k ∈ range NC_A, Cg_A j k * GI_A (ty_A l) (kx_A l) (ty_A k) (kx_A k)) / dl_A) - (↑(if i = l then 1 else 0) - GI_A (ty_A l) (kx_A l) (ty_A i) (kw_A i)) * (ww_A l * (↑(if j = l then 1 else 0) - GI_A (ty_A l) (kx_A l) (ty_A j) (kw_A j))) = …
    rw [G hl hj (a l hl).1 (S j hj).2.1, G hl hi (a l hl).1 (S i hi).2.1, G hl hj (a l hl).1 (S j hj).2.2.1, sc fun k hk => congrArg _ (G hl hk (a l hl).1 (a k hk).1)]; push_cast; rfl
end W
end
end

-- Module One_B
def One_B.Facts : Prop :=
  (∀ «m» : ℕ, «m» < (Numerics.«nM_B») → (∀ «x» : ℕ, «x» < (Numerics.«xn_B» «m») → (((0 : ℝ) < (Numerics.«ya_B» «m» (Numerics.«xu_B» «m» «x»))) ∧ (((0 : ℝ) < (Numerics.«yb_B» (Numerics.«xv_B» «m» «x»))) ∧ (((Numerics.«xm_B» ((Numerics.«xo_B» «m») + «x»)) = «m») ∧ … (the rest restates the numerics in Lean)
section
noncomputable section
namespace W
open QM Numerics Finset
def za_B (v o j : ℕ) (z : ℝ) : ℝ := ∑ c ∈ range (na_B o j), ak_B v o j c*Gaussian.line (ap_B v j) (ac_B v o j c) (aw_B j c) z
def ub_B (t : ℕ) (a : ℝ) (j : ℕ) (z : ℂ) : ℝ := ∑ c ∈ range (if j=1 then 2 else 1), bk_B (mo t) a j c*(Hh t z*G2 (bp_B a j) z*(‖z‖^2)^c)
def ef_B (t : ℕ) (a : ℝ) (v o : ℕ) : Space → ℝ := comb (nj_B o) (fun _ => 1) fun j x => ub_B t a j (cz x)*za_B v o j (x 2)
def po_B (o : ℕ) := pot (kap_B (min o 2)) (nc_B o) (oZ_B o) (oC_B o)
lemma bp_pos_B (hp : Pot.Facts) {a o j} (ha : 0<a) (hj : j<nj_B o) : 0<bp_B a j := by
  unfold bp_B; split_ifs; exact ha
  exact add_pos_of_pos_of_nonneg ha (hp.2.2.1 _ (by unfold nj_B at hj; split_ifs at hj <;> omega))
lemma term_r_B (hp : Pot.Facts) (t) {a v o} (ha : 0<a) (hv : 0<yb_B v) : ∀ j<nj_B o, Rapid fun x => ub_B t a j (cz x)*za_B v o j (x 2) := fun j hj => by
  --> ⊢ Rapid fun x => ub_B t a j (cz x) * za_B v o j (x.ofLp 2)
  simp only [ub_B, za_B, sum_mul_sum]; refine Rapid.sum _ fun c _ => Rapid.sum _ fun d _ => ?_
  --> c : ℕ;  x✝¹ : c ∈ range (if j = 1 then 2 else 1);  d : ℕ;  x✝ : d ∈ range (na_B o j)
  --> ⊢ Rapid fun x => bk_B (mo t) a j c * (Hh t (cz x) * G2 (bp_B a j) (cz x) * (‖cz x‖ ^ 2) ^ c) * (ak_B v o j d * Gaussian.line (ap_B v j) (ac_B v o j d) (aw_B j d) (x.ofLp 2))
  convert (trial_pg t (bp_pos_B hp ha hj) (show 0<ap_B v j from bp_pos_B hp hv hj) (ac_B v o j d)).rapid.mul_slow (g:=fun x => bk_B (mo t) a j c*ak_B v o j d*(x 0^2+x 1^2)^c*(x 2-ac_B v o j d)^aw_B j d) (by fun_prop) using 2
  --> x✝ : Space
  --> ⊢ bk_B (mo t) a j c * (Hh t (cz x✝) * G2 (bp_B a j) (cz x✝) * (‖cz x✝‖ ^ 2) ^ c) * (ak_B v o j d * Gaussian.line (ap_B v j) (ac_B v o j d) (aw_B j d) (x✝.ofLp 2)) = pg t (bp_B a j) (ap_B v j) (ac_B v o j d) x✝ * (bk_B (mo t) a j c * ak_B v o j d * (x✝.ofLp 0 ^ 2 + x✝.ofLp 1 ^ 2) ^ c * (x✝.ofLp 2 - ac_B v o j d) ^ aw_B j d)
  simp only [pg, G1, Gaussian.line, ncz]; /-> ⊢ bk_B (mo t) a j c * (… * (x✝.ofLp 0 ^ 2 + x✝.ofLp 1 ^ 2) ^ c) * (ak_B v o j d * (… * Real.exp (-ap_B v j * (x✝.ofLp 2 - ac_B v o j d) ^ 2))) = Hh t (cz x✝) * G2 (bp_B a j) (cz x✝) * Real.exp (-ap_B v j * (x✝.ofLp 2 - ac_B v o j d) ^ 2) * (bk_B (mo t) a j c * ak_B v o j d * (x✝.ofLp 0 ^ 2 + x✝.ofLp 1 ^ 2) ^ c * (x✝.ofLp 2 - ac_B v o j d) ^ aw_B j d) -/ ring
lemma ef0_B (t a v) : ef_B t a v 0 = pg t a (yb_B v) (yz_B v) := by
  ext; /-> x✝ : Space  ⊢ ef_B t a v 0 x✝ = pg t a (yb_B v) (yz_B v) x✝ -/ simp [ef_B, comb, nj_B, ub_B, za_B, na_B, ak_B, bk_B, bp_B, ap_B, ac_B, aw_B, Gaussian.line, pg, G1]
lemma ef_sd_B (hp : Pot.Facts) (t) {a v o} (ha : 0<a) (hv : 0<yb_B v) (ho : o≠0) : Sd (po_B o) (ef_B t a v 0) (ef_B t a v o) := by
  rw [ef0_B]; refine ⟨trial_pg _ ha hv _, comb_r (term_r_B hp t ha hv), fun f hf => ?_⟩
  --> f : Space → ℝ;  hf : Trial f  ⊢ form₁ (po_B o) (pg t a (yb_B v) (yz_B v)) f = ip (ef_B t a v o) f
  rw [po_B, sends_pg t ha hv _ (pot_s hp ..) hf, ip]; congr 1; ext x; congr 1
  --> x : Space
  --> ⊢ (pot (kap_B (min o 2)) (nc_B o) (oZ_B o) (oC_B o) x - 2 * a ^ 2 * ‖cz x‖ ^ 2 + 2 * a * (↑(mo t) + 1) - 2 * yb_B v ^ 2 * (x.ofLp 2 - yz_B v) ^ 2 + yb_B v) * pg t a (yb_B v) (yz_B v) x = ef_B t a v o x
  simp only [ef_B, comb, nj_B, if_neg ho, sum_range_succ', one_mul]
  --> ⊢ … = ∑ k ∈ range nV, ub_B t a (k + 1 + 1) (cz x) * za_B v o (k + 1 + 1) (x.ofLp 2) + ub_B t a (0 + 1) (cz x) * za_B v o (0 + 1) (x.ofLp 2) + ub_B t a 0 (cz x) * za_B v o 0 (x.ofLp 2)
  rw [sc (g:=fun j => -(∑ c ∈ range (nc_B o), oZ_B o c*(vc j*Real.exp (-va j*‖x-axis (oC_B o c)‖^2)))*pg t a (yb_B v) (yz_B v) x)]
  --> ⊢ … = ∑ i ∈ range nV, (-∑ c ∈ range (nc_B o), oZ_B o c * (vc i * Real.exp (-va i * ‖x - axis (oC_B o c)‖ ^ 2))) * pg t a (yb_B v) (yz_B v) x + … + …
  · rw [← sum_mul, sum_neg_distrib, sum_comm]
    --> ⊢ … = (-∑ y ∈ range (nc_B o), ∑ x_1 ∈ range nV, oZ_B o y * (vc x_1 * Real.exp (-va x_1 * ‖x - axis (oC_B o y)‖ ^ 2))) * pg t a (yb_B v) (yz_B v) x + … + …
    simp [ub_B, za_B, na_B, ak_B, bk_B, bp_B, ap_B, ac_B, aw_B, Gaussian.line, pg, G1, ho, s2, pot, Vg, mul_sum]; ring
  --> ⊢ ∀ i < nV, ub_B t a (i + 1 + 1) (cz x) * za_B v o (i + 1 + 1) (x.ofLp 2) = (-∑ c ∈ range (nc_B o), oZ_B o c * (vc i * Real.exp (-va i * ‖x - axis (oC_B o c)‖ ^ 2))) * pg t a (yb_B v) (yz_B v) x
  intro j hj
  --> j : ℕ;  hj : j < nV
  --> ⊢ ub_B t a (j + 1 + 1) (cz x) * za_B v o (j + 1 + 1) (x.ofLp 2) = (-∑ c ∈ range (nc_B o), oZ_B o c * (vc j * Real.exp (-va j * ‖x - axis (oC_B o c)‖ ^ 2))) * pg t a (yb_B v) (yz_B v) x
  have a0 : j+1+1≠0 := by omega
  have a1 : j+1+1≠1 := by omega
  have a2 : ¬j+1+1<2 := by omega
  simp only [ub_B, za_B, na_B, ak_B, bk_B, bp_B, ap_B, ac_B, aw_B, if_neg a0, if_neg a1, if_neg a2, show j+1+1-2=j from rfl, sum_range_one, mul_sum, ← sum_neg_distrib, sum_mul]
  --> ⊢ ∑ i ∈ range (nc_B o), 1 * (Hh t (cz x) * G2 (a + va j) (cz x) * (‖cz x‖ ^ 2) ^ 0) * (-oZ_B o i * vc j * Real.exp (-(yb_B v * va j / (yb_B v + va j)) * (yz_B v - oC_B o i) ^ 2) * Gaussian.line (yb_B v + va j) ((yb_B v * yz_B v + va j * oC_B o i) / (yb_B v + va j)) 0 (x.ofLp 2)) = ∑ i ∈ range (nc_B o), -(oZ_B o i * (vc j * Real.exp (-va j * ‖x - axis (oC_B o i)‖ ^ 2))) * pg t a (yb_B v) (yz_B v) x
  refine sc fun c _ => ?_
  --> c : ℕ;  x✝ : c < nc_B o
  --> ⊢ … * (-oZ_B o c * vc j * Real.exp (-(yb_B v * va j / (yb_B v + va j)) * (yz_B v - oC_B o c) ^ 2) * Gaussian.line (yb_B v + va j) ((yb_B v * yz_B v + va j * oC_B o c) / (yb_B v + va j)) 0 (x.ofLp 2)) = -(oZ_B o c * (vc j * Real.exp (-va j * ‖x - axis (oC_B o c)‖ ^ 2))) * pg t a (yb_B v) (yz_B v) x
  have := G1_mul (add_pos_of_pos_of_nonneg hv (hp.2.2.1 j hj)) (yz_B v) (oC_B o c) (x 2)
  --> this : G1 (yb_B v) (yz_B v) (x.ofLp 2) * G1 (va j) (oC_B o c) (x.ofLp 2) = Real.exp (-(yb_B v * va j / (yb_B v + va j)) * (yz_B v - oC_B o c) ^ 2) * G1 (yb_B v + va j) ((yb_B v * yz_B v + va j * oC_B o c) / (yb_B v + va j)) (x.ofLp 2)
  rw [nax, mul_add, Real.exp_add, G2_add]; simp only [pg, G1, G2, Gaussian.line] at this ⊢
  --> this : Real.exp (-yb_B v * (x.ofLp 2 - yz_B v) ^ 2) * Real.exp (-va j * (x.ofLp 2 - oC_B o c) ^ 2) = … * Real.exp (-(yb_B v + va j) * (x.ofLp 2 - (yb_B v * yz_B v + va j * oC_B o c) / (yb_B v + va j)) ^ 2)
  --> ⊢ (long)
  linear_combination (oZ_B o c*vc j*Hh t (cz x)*Real.exp (-a*‖cz x‖^2)*Real.exp (-va j*‖cz x‖^2))*this
def xf_B (t x : ℕ) := ef_B t (ya_B (mo t) (xu_B (mo t) x)) (xv_B (mo t) x) (xp_B (mo t) x)
def ff_B (t f : ℕ) := comb (fn_B (mo t) f) (fun k => co_B (fd_B (mo t) f+k)) fun k => xf_B t (fl_B (mo t) f+k)
lemma xf_ip_B (hp : Pot.Facts) (h : One_B.Facts) {s t x y} (hs : mo s<nM_B) (ht : mo t<nM_B) (hx : x<xn_B (mo s)) (hy : y<xn_B (mo t)) :
    ip (xf_B s x) (xf_B t y) = if s=t then XG_B (xo_B (mo s)+x) y else 0 := by
  obtain ⟨a1,a2,a3,a4,a5⟩ := h.1 _ hs _ hx; obtain ⟨b1,b2,-,-,b5⟩ := h.1 _ ht _ hy
  --> a1 : 0 < ya_B (mo s) (xu_B (mo s) x);  a2 : 0 < yb_B (xv_B (mo s) x)
  --> a3 : xm_B (xo_B (mo s) + x) = mo s;  a4 : xx_B (xo_B (mo s) + x) = x
  --> a5 : ∀ j < nj_B (xp_B (mo s) x), kv_B (KI_B (xv_B (mo s) x) (xp_B (mo s) x) + j) = xv_B (mo s) x ∧ ko_B (KI_B (xv_B (mo s) x) (xp_B (mo s) x) + j) = xp_B (mo s) x ∧ kj_B (KI_B (xv_B (mo s) x) (xp_B (mo s) x) + j) = j
  --> b1 : 0 < ya_B (mo t) (xu_B (mo t) y);  b2 : 0 < yb_B (xv_B (mo t) y)
  --> b5 : ∀ j < nj_B (xp_B (mo t) y), kv_B (KI_B (xv_B (mo t) y) (xp_B (mo t) y) + j) = xv_B (mo t) y ∧ ko_B (KI_B (xv_B (mo t) y) (xp_B (mo t) y) + j) = xp_B (mo t) y ∧ kj_B (KI_B (xv_B (mo t) y) (xp_B (mo t) y) + j) = j
  rw [xf_B, xf_B, ef_B, ef_B, ip_bil.ex (term_r_B hp _ a1 a2) (term_r_B hp _ b1 b2)]
  --> ⊢ (∑ i ∈ range (nj_B (xp_B (mo s) x)), 1 * ∑ j ∈ range (nj_B (xp_B (mo t) y)), 1 * ip (fun x_1 => ub_B s (ya_B (mo s) (xu_B (mo s) x)) i (cz x_1) * za_B (xv_B (mo s) x) (xp_B (mo s) x) i (x_1.ofLp 2)) fun x => ub_B t (ya_B (mo t) (xu_B (mo t) y)) j (cz x) * za_B (xv_B (mo t) y) (xp_B (mo t) y) j (x.ofLp 2)) = …
  simp only [one_mul]
  --> ⊢ (∑ x_1 ∈ range (nj_B (xp_B (mo s) x)), ∑ x_2 ∈ range (nj_B (xp_B (mo t) y)), ip (fun x_3 => ub_B s (ya_B (mo s) (xu_B (mo s) x)) x_1 (cz x_3) * za_B (xv_B (mo s) x) (xp_B (mo s) x) x_1 (x_3.ofLp 2)) fun x => ub_B t (ya_B (mo t) (xu_B (mo t) y)) x_2 (cz x) * za_B (xv_B (mo t) y) (xp_B (mo t) y) x_2 (x.ofLp 2)) = …
  refine (sc fun i hi => sc fun j hj => (?_ : _ = if s=t then UU_B (mo s) (xu_B (mo s) x) (xu_B (mo t) y) i j*Z1_B (KI_B (xv_B (mo s) x) (xp_B (mo s) x)+i) (KI_B (xv_B (mo t) y) (xp_B (mo t) y)+j) else 0)).trans ?_
  swap
  --> ⊢ (∑ i ∈ range (nj_B (xp_B (mo s) x)), ∑ i_1 ∈ range (nj_B (xp_B (mo t) y)), if s = t then UU_B (mo s) (xu_B (mo s) x) (xu_B (mo t) y) i i_1 * Z1_B (KI_B (xv_B (mo s) x) (xp_B (mo s) x) + i) (KI_B (xv_B (mo t) y) (xp_B (mo t) y) + i_1) else 0) = …
  · split_ifs with e; subst e; simp only [XG_B, a3, a4]; /-> e : ¬s = t  ⊢ ∑ x ∈ range (nj_B (xp_B (mo s) x)), ∑ x ∈ range (nj_B (xp_B (mo t) y)), 0 = 0 -/ simp
  --> i : ℕ;  hi : i < nj_B (xp_B (mo s) x);  j : ℕ;  hj : j < nj_B (xp_B (mo t) y)
  --> ⊢ (ip (fun x_1 => ub_B s (ya_B (mo s) (xu_B (mo s) x)) i (cz x_1) * za_B (xv_B (mo s) x) (xp_B (mo s) x) i (x_1.ofLp 2)) fun x => ub_B t (ya_B (mo t) (xu_B (mo t) y)) j (cz x) * za_B (xv_B (mo t) y) (xp_B (mo t) y) j (x.ofLp 2)) = if s = t then UU_B (mo s) (xu_B (mo s) x) (xu_B (mo t) y) i j * Z1_B (KI_B (xv_B (mo s) x) (xp_B (mo s) x) + i) (KI_B (xv_B (mo t) y) (xp_B (mo t) y) + j) else 0
  have sp (A B : ℂ → ℝ) (C D : ℝ → ℝ) : ip (fun x => A (cz x)*C (x 2)) (fun x => B (cz x)*D (x 2)) = (∫ z, A z*B z)*∫ z, C z*D z := by rw [← sep, ip]; congr 1; ext; ring
  have p := bp_pos_B hp a1 hi; have q := bp_pos_B hp b1 hj
  --> p : 0 < bp_B (ya_B (mo s) (xu_B (mo s) x)) i;  q : 0 < bp_B (ya_B (mo t) (xu_B (mo t) y)) j
  have p' : 0<ap_B _ _ := bp_pos_B hp a2 hi; have q' : 0<ap_B _ _ := bp_pos_B hp b2 hj
  --> p' : 0 < ap_B (xv_B (mo s) x) i;  q' : 0 < ap_B (xv_B (mo t) y) j
  rw [sp, ← ite_zero_mul]; congr 1
  --> ⊢ ∫ (z : ℂ), ub_B s (ya_B (mo s) (xu_B (mo s) x)) i z * ub_B t (ya_B (mo t) (xu_B (mo t) y)) j z = if s = t then … else 0
  · unfold ub_B
    --> ⊢ ∫ (z : ℂ), (∑ c ∈ range (if i = 1 then 2 else 1), bk_B (mo s) (ya_B (mo s) (xu_B (mo s) x)) i c * (Hh s z * G2 (bp_B (ya_B (mo s) (xu_B (mo s) x)) i) z * (‖z‖ ^ 2) ^ c)) * ∑ c ∈ range (if j = 1 then 2 else 1), bk_B (mo t) (ya_B (mo t) (xu_B (mo t) y)) j c * (Hh t z * G2 (bp_B (ya_B (mo t) (xu_B (mo t) y)) j) z * (‖z‖ ^ 2) ^ c) = …
    have e (p q z c d) : Hh s z*G2 p z*(‖z‖^2)^c*(Hh t z*G2 q z*(‖z‖^2)^d) = Hh s z*Hh t z*G2 (p+q) z*(‖z‖^2)^(c+d:ℕ) := by rw [G2_add]; ring
    rw [integral_sum_mul_sum _ _ _ _ fun c _ d _ => by simp only [e]; /-> c : ℕ;  x✝¹ : c ∈ range (if i = 1 then 2 else 1);  d : ℕ;  x✝ : d ∈ range (if j = 1 then 2 else 1)  ⊢ Integrable (fun x_1 => Hh s x_1 * Hh t x_1 * G2 (bp_B (ya_B (mo s) (xu_B (mo s) x)) i + bp_B (ya_B (mo t) (xu_B (mo t) y)) j) x_1 * (‖x_1‖ ^ 2) ^ (c + d)) volume -/ exact U1_int _ _ _ (add_pos p q)]
    --> ⊢ ∑ i_1 ∈ range (if i = 1 then 2 else 1), ∑ j_1 ∈ range (if j = 1 then 2 else 1), (bk_B (mo s) (ya_B (mo s) (xu_B (mo s) x)) i i_1 * ∫ (x_1 : ℂ), Hh s x_1 * G2 … x_1 * (‖x_1‖ ^ 2) ^ i_1 * (Hh t x_1 * G2 … x_1 * (‖x_1‖ ^ 2) ^ j_1)) * bk_B (mo t) (ya_B (mo t) (xu_B (mo t) y)) j j_1 = …
    simp only [e, U1_eq _ _ _ (add_pos p q)]
    --> ⊢ ∑ x_1 ∈ range (if i = 1 then 2 else 1), ∑ x_2 ∈ range (if j = 1 then 2 else 1), (bk_B (mo s) (ya_B (mo s) (xu_B (mo s) x)) i x_1 * if s = t then U1 (mo s) (x_1 + x_2) (bp_B (ya_B (mo s) (xu_B (mo s) x)) i + bp_B (ya_B (mo t) (xu_B (mo t) y)) j) else 0) * bk_B (mo t) (ya_B (mo t) (xu_B (mo t) y)) j x_2 = …
    by_cases e' : s=t
    --> e' : s = t
    · subst e'; simp only [if_true, UU_B]
    --> e' : ¬s = t
    · simp only [if_neg e', mul_zero, zero_mul, sum_const_zero]
  --> ⊢ ∫ (z : ℝ), za_B (xv_B (mo s) x) (xp_B (mo s) x) i z * za_B (xv_B (mo t) y) (xp_B (mo t) y) j z = …
  · unfold za_B
    --> ⊢ ∫ (z : ℝ), (∑ c ∈ range (na_B (xp_B (mo s) x) i), ak_B (xv_B (mo s) x) (xp_B (mo s) x) i c * Gaussian.line (ap_B (xv_B (mo s) x) i) (ac_B (xv_B (mo s) x) (xp_B (mo s) x) i c) (aw_B i c) z) * ∑ c ∈ range (na_B (xp_B (mo t) y) j), ak_B (xv_B (mo t) y) (xp_B (mo t) y) j c * Gaussian.line (ap_B (xv_B (mo t) y) j) (ac_B (xv_B (mo t) y) (xp_B (mo t) y) j c) (aw_B j c) z = …
    rw [integral_sum_mul_sum _ _ _ _ fun c _ d _ => line_int p' q' _ _ _ _]
    --> ⊢ ∑ i_1 ∈ range (na_B (xp_B (mo s) x) i), ∑ j_1 ∈ range (na_B (xp_B (mo t) y) j), (ak_B (xv_B (mo s) x) (xp_B (mo s) x) i i_1 * ∫ (x_1 : ℝ), Gaussian.line (ap_B (xv_B (mo s) x) i) (ac_B (xv_B (mo s) x) (xp_B (mo s) x) i i_1) (aw_B i i_1) x_1 * Gaussian.line (ap_B (xv_B (mo t) y) j) (ac_B (xv_B (mo t) y) (xp_B (mo t) y) j j_1) (aw_B j j_1) x_1) * ak_B (xv_B (mo t) y) (xp_B (mo t) y) j j_1 = …
    simp only [Gaussian.line_overlap (add_pos p' q'), Z1_B, tk_B, tc_B, a5 i hi, b5 j hj]
lemma XU_eq_B (h : One_B.Facts) {m x y} (hm : m<nM_B) (hx : x<xn_B m) (hy : y<xn_B m) (l : ¬Kx_B m x<Kx_B m y) : XU_B (xo_B m+x) y = XG_B (xo_B m+x) y := by
  obtain ⟨-,-,a,b,-⟩ := h.1 _ hm _ hx
  --> a : xm_B (xo_B m + x) = m;  b : xx_B (xo_B m + x) = x
  have v := h.2.2.2.2.2.2.2.2.1
  --> v : nV < 38
  simp only [XU_B, XG_B, a, b]; unfold Kx_B at l; rw [if_neg (by omega)]
  --> l : ¬KI_B (xv_B m x) (xp_B m x) < KI_B (xv_B m y) (xp_B m y)
  --> ⊢ ∑ x_1 ∈ range (nj_B (xp_B m x)), ∑ x_2 ∈ range (nj_B (xp_B m y)), UU_B m (xu_B m x) (xu_B m y) x_1 x_2 * Zu_B (KI_B (xv_B m x) (xp_B m x) + x_1) (KI_B (xv_B m y) (xp_B m y) + x_2) = ∑ x_1 ∈ range (nj_B (xp_B m x)), ∑ x_2 ∈ range (nj_B (xp_B m y)), UU_B m (xu_B m x) (xu_B m y) x_1 x_2 * Z1_B (KI_B (xv_B m x) (xp_B m x) + x_1) (KI_B (xv_B m y) (xp_B m y) + x_2)
  refine sc fun i _ => sc fun j hj => congrArg _ ?_
  --> i : ℕ;  x✝ : i < nj_B (xp_B m x);  j : ℕ;  hj : j < nj_B (xp_B m y)
  --> ⊢ Zu_B (KI_B (xv_B m x) (xp_B m x) + i) (KI_B (xv_B m y) (xp_B m y) + j) = Z1_B (KI_B (xv_B m x) (xp_B m x) + i) (KI_B (xv_B m y) (xp_B m y) + j)
  rw [Zu_B, if_neg (by unfold nj_B at hj; split_ifs at hj <;> omega)]; split_ifs with z; /-> z : kj_B (KI_B (xv_B m x) (xp_B m x) + i) = 0 ∨ kj_B (KI_B (xv_B m y) (xp_B m y) + j) = 0  ⊢ … = Z1_B (KI_B (xv_B m x) (xp_B m x) + i) (KI_B (xv_B m y) (xp_B m y) + j) -/ rfl
  --> z : ¬(kj_B (KI_B (xv_B m x) (xp_B m x) + i) = 0 ∨ kj_B (KI_B (xv_B m y) (xp_B m y) + j) = 0)
  --> ⊢ Zf_B (KI_B (xv_B m x) (xp_B m x) + i) (KI_B (xv_B m y) (xp_B m y) + j) = …
  rw [not_or] at z
  --> z : ¬kj_B (KI_B (xv_B m x) (xp_B m x) + i) = 0 ∧ ¬kj_B (KI_B (xv_B m y) (xp_B m y) + j) = 0
  have q (h u v) : qm_expansion 0 0 0 h u v = 1 := by rw [qm_expansion]; simp
  simp only [Zf_B, Z1_B, tp_B, aw_B, if_neg z.1, if_neg z.2, qm_overlap, qm_product, q, mul_sum, sum_mul]
  exact sc fun _ _ => sc fun _ _ => by ring
lemma fl_lt_B (h : One_B.Facts) {m f k} (hm : m<nM_B) (hf : f< mF_B) (hk : k<fn_B m f) : fl_B m f+k<xn_B m := by have := h.2.1 m hm f hf; /-> this : fl_B m f + fn_B m f ≤ xn_B m -/ omega
lemma xf_r_B (hp : Pot.Facts) (h : One_B.Facts) {t f} (hm : mo t<nM_B) (hf : f< mF_B) : ∀ k<fn_B (mo t) f, Rapid (xf_B t (fl_B (mo t) f+k)) := fun _ hk =>
  have a := h.1 _ hm _ (fl_lt_B h hm hf hk); comb_r (term_r_B hp _ a.1 a.2.1)
lemma GI_eq_B (hp : Pot.Facts) (h : One_B.Facts) {s t f g} (hs : mo s<nM_B) (ht : mo t<nM_B) (hf : f< mF_B) (hg : g< mF_B) : GI_B s f t g = ip (ff_B s f) (ff_B t g) := by
  rw [ff_B, ff_B, ip_bil.ex (xf_r_B hp h hs hf) (xf_r_B hp h ht hg), sc fun k hk => congrArg _ (sc fun l hl => congrArg _ (xf_ip_B hp h hs ht (fl_lt_B h hs hf hk) (fl_lt_B h ht hg hl))), GI_B]
  --> ⊢ (if s = t then GR_B (mo s) f g else 0) = ∑ i ∈ range (fn_B (mo s) f), co_B (fd_B (mo s) f + i) * ∑ i_1 ∈ range (fn_B (mo t) g), co_B (fd_B (mo t) g + i_1) * if s = t then XG_B (xo_B (mo s) + (fl_B (mo s) f + i)) (fl_B (mo t) g + i_1) else 0
  split_ifs with e; swap; /-> e : ¬s = t  ⊢ 0 = ∑ x ∈ range (fn_B (mo s) f), co_B (fd_B (mo s) f + x) * ∑ x ∈ range (fn_B (mo t) g), co_B (fd_B (mo t) g + x) * 0 -/ simp
  --> e : s = t
  --> ⊢ GR_B (mo s) f g = ∑ x ∈ range (fn_B (mo s) f), co_B (fd_B (mo s) f + x) * ∑ x_1 ∈ range (fn_B (mo t) g), co_B (fd_B (mo t) g + x_1) * XG_B (xo_B (mo s) + (fl_B (mo s) f + x)) (fl_B (mo t) g + x_1)
  subst e; refine sc fun k hk => ?_
  --> ht : mo s < nM_B;  k : ℕ;  hk : k < fn_B (mo s) f
  --> ⊢ co_B (fd_B (mo s) f + k) * XH_B (xo_B (mo s) + (fl_B (mo s) f + k)) g = co_B (fd_B (mo s) f + k) * ∑ x ∈ range (fn_B (mo s) g), co_B (fd_B (mo s) g + x) * XG_B (xo_B (mo s) + (fl_B (mo s) f + k)) (fl_B (mo s) g + x)
  have x := fl_lt_B h hs hf hk
  --> x : fl_B (mo s) f + k < xn_B (mo s)
  simp only [XH_B, (h.1 _ hs _ x).2.2.1, (h.1 _ hs _ x).2.2.2.1]; refine congrArg _ (sc fun l hl => congrArg _ ?_)
  --> l : ℕ;  hl : l < fn_B (mo s) g
  --> ⊢ (if Kx_B (mo s) (fl_B (mo s) f + k) < Kx_B (mo s) (fl_B (mo s) g + l) then XU_B (xo_B (mo s) + (fl_B (mo s) g + l)) (fl_B (mo s) f + k) else XU_B (xo_B (mo s) + (fl_B (mo s) f + k)) (fl_B (mo s) g + l)) = XG_B (xo_B (mo s) + (fl_B (mo s) f + k)) (fl_B (mo s) g + l)
  have y := fl_lt_B h hs hg hl
  --> y : fl_B (mo s) g + l < xn_B (mo s)
  split_ifs with c; swap; /-> c : ¬Kx_B (mo s) (fl_B (mo s) f + k) < Kx_B (mo s) (fl_B (mo s) g + l)  ⊢ XU_B (xo_B (mo s) + (fl_B (mo s) f + k)) (fl_B (mo s) g + l) = XG_B (xo_B (mo s) + (fl_B (mo s) f + k)) (fl_B (mo s) g + l) -/ exact XU_eq_B h hs x y c
  --> c : Kx_B (mo s) (fl_B (mo s) f + k) < Kx_B (mo s) (fl_B (mo s) g + l)
  --> ⊢ XU_B (xo_B (mo s) + (fl_B (mo s) g + l)) (fl_B (mo s) f + k) = XG_B (xo_B (mo s) + (fl_B (mo s) f + k)) (fl_B (mo s) g + l)
  have a := xf_ip_B hp h hs hs x y; rw [ip_comm, xf_ip_B hp h hs hs y x, if_pos rfl, if_pos rfl] at a
  --> a : XG_B (xo_B (mo s) + (fl_B (mo s) g + l)) (fl_B (mo s) f + k) = XG_B (xo_B (mo s) + (fl_B (mo s) f + k)) (fl_B (mo s) g + l)
  rw [XU_eq_B h hs y x (by omega), a]
lemma snd_ok_B (hp : Pot.Facts) (h : One_B.Facts) {t f g o} (ho : o≠0) (J : snd_B (mo t) f g o=1) : mo t<nM_B ∧ f< mF_B ∧ g< mF_B ∧ Sd (po_B o) (ff_B t f) (ff_B t g) := by
  unfold snd_B at J
  --> J : (if mo t < nM_B ∧ f < mF_B ∧ g < mF_B ∧ fn_B (mo t) g = fn_B (mo t) f ∧ fd_B (mo t) g = fd_B (mo t) f ∧ ∀ k < fn_B (mo t) f, xp_B (mo t) (fl_B (mo t) f + k) = 0 ∧ xp_B (mo t) (fl_B (mo t) g + k) = o ∧ xu_B (mo t) (fl_B (mo t) g + k) = xu_B (mo t) (fl_B (mo t) f + k) ∧ xv_B (mo t) (fl_B (mo t) g + k) = xv_B (mo t) (fl_B (mo t) f + k) then 1 else 0) = 1
  obtain ⟨a,b,c,d,e,H⟩ := of_not_not fun n => absurd ((if_neg n).symm.trans J) (by decide)
  --> a : mo t < nM_B;  b : f < mF_B;  c : g < mF_B;  d : fn_B (mo t) g = fn_B (mo t) f
  --> e : fd_B (mo t) g = fd_B (mo t) f
  --> H : ∀ k < fn_B (mo t) f, xp_B (mo t) (fl_B (mo t) f + k) = 0 ∧ xp_B (mo t) (fl_B (mo t) g + k) = o ∧ xu_B (mo t) (fl_B (mo t) g + k) = xu_B (mo t) (fl_B (mo t) f + k) ∧ xv_B (mo t) (fl_B (mo t) g + k) = xv_B (mo t) (fl_B (mo t) f + k)
  refine ⟨a,b,c,?_⟩; rw [ff_B, ff_B, d, e]; refine Sd.comb (pot_s hp ..).weight fun k hk => ?_
  --> k : ℕ;  hk : k < fn_B (mo t) f
  --> ⊢ Sd (po_B o) (xf_B t (fl_B (mo t) f + k)) (xf_B t (fl_B (mo t) g + k))
  have p := h.1 _ a _ (fl_lt_B h a b hk)
  simp only [xf_B, H k hk]; /-> ⊢ Sd (po_B o) (ef_B t (ya_B (mo t) (xu_B (mo t) (fl_B (mo t) f + k))) (xv_B (mo t) (fl_B (mo t) f + k)) 0) (ef_B t (ya_B (mo t) (xu_B (mo t) (fl_B (mo t) f + k))) (xv_B (mo t) (fl_B (mo t) f + k)) o) -/ exact ef_sd_B hp _ p.1 p.2.1 ho
def ch_B (i : ℕ) := ff_B (ty_B i) (kx_B i)
lemma ch_orb_B (h : One_B.Facts) {p} (hp : p<n_B) : ch_B p = orb_B p := by
  obtain ⟨a,b⟩ := h.2.2.2.2.2.1 p hp
  --> a : fn_B (mo (ty_B p)) (kx_B p) = ln_B p * 2
  ext x; simp only [ch_B, ff_B, orb_B, comb, pb_B, vf_B, pr_eq, mul_sum, a]; rw [← sum_range_div_mod]
  --> x : Space
  --> ⊢ ∑ x_1 ∈ range (ln_B p * 2), co_B (fd_B (mo (ty_B p)) (kx_B p) + x_1) * xf_B (ty_B p) (fl_B (mo (ty_B p)) (kx_B p) + x_1) x = ∑ p_1 ∈ range (ln_B p * 2), C_B p (p_1 / 2) * (sg (vp_B (pv_B (lo_B p + p_1 / 2)) * (p_1 % 2)) * pg (ut_B (pu_B (lo_B p + p_1 / 2))) (ua_B (pu_B (lo_B p + p_1 / 2))) (vb_B (pv_B (lo_B p + p_1 / 2))) (sg (p_1 % 2) * vz_B (pv_B (lo_B p + p_1 / 2))) x)
  exact sc fun k hk => by simp only [xf_B, b k hk, ef0_B, mul_assoc]
lemma hyd_B (hp : Pot.Facts) (h : One_B.Facts) {c} (hc : c<3) {f} (hf : Trial f) : 0 ≤ form₁ (po_B (c+2)) f f+∑ i ∈ range nH_B, ip (ch_B (n_B+c*nH_B+i)) f^2 := by
  obtain ⟨a,b⟩ := h.2.2.2.1 c hc; obtain ⟨n1,n2,-⟩ := h.2.2.2.2.1
  --> a : ∀ i < nH_B, snd_B (mo (ty_B (n_B + c * nH_B + i))) (gu_B (n_B + c * nH_B + i)) (kx_B (n_B + c * nH_B + i)) (c + 2) = 1
  --> b : psd nH_B fun i j => -GI_B (ty_B (n_B + c * nH_B + i)) (kx_B (n_B + c * nH_B + i)) (ty_B (n_B + c * nH_B + j)) (gu_B (n_B + c * nH_B + j)) - ↑(if i = j then 1 else 0)
  --> n1 : ∑ l ∈ range nsh_B, ∑ k ∈ range (2 * l + 1), (nsh_B - l) ≤ nH_B
  --> n2 : 54e-4 * oZ_B 2 0 + 0.994 * (1.0021 / 0.994 * oZ_B 2 0 / (↑nsh_B + 1)) ^ 2 / 2 ≤ kap_B 2
  have S := fun i hi => snd_ok_B hp h (by simp) (a i hi)
  --> S : ∀ i < nH_B, mo (ty_B (n_B + c * nH_B + i)) < nM_B ∧ gu_B (n_B + c * nH_B + i) < mF_B ∧ kx_B (n_B + c * nH_B + i) < mF_B ∧ Sd (po_B (c + 2)) (ff_B (ty_B (n_B + c * nH_B + i)) (gu_B (n_B + c * nH_B + i))) (ff_B (ty_B (n_B + c * nH_B + i)) (kx_B (n_B + c * nH_B + i)))
  have I : IndexLE Trial (fun f => form₁ (po_B (c+2)) f f) nH_B := by
    refine few hp (n:=nsh_B) (by simp [oZ_B]; norm_num) (by simp [oZ_B]; norm_num) (le_trans (le_of_eq ?_) n1) (by simpa [oZ_B] using n2)
    --> ⊢ #(hydrogenShells nsh_B) = ∑ l ∈ range nsh_B, ∑ k ∈ range (2 * l + 1), (nsh_B - l)
    apply Nat.cast_injective (R:=ℝ); /-> ⊢ ↑(#(hydrogenShells nsh_B)) = ↑(∑ l ∈ range nsh_B, ∑ k ∈ range (2 * l + 1), (nsh_B - l)) -/ simpa using sum_hydrogenShells nsh_B fun _ => 1
  refine ((isL2Form_form₁ (pot_s hp ..).weight).toIsForm.finite_rank_le (d:=fun _ => 1) I (fun i hi => (S i hi).2.2.2.t) (by simp) (psd_congr b fun i hi j hj => ?_) f hf).trans_eq (congrArg _ (sc fun i hi => ?_))
  --> i : ℕ;  hi : i < nH_B;  j : ℕ;  hj : j < nH_B
  --> ⊢ -GI_B (ty_B (n_B + c * nH_B + i)) (kx_B (n_B + c * nH_B + i)) (ty_B (n_B + c * nH_B + j)) (gu_B (n_B + c * nH_B + j)) - ↑(if i = j then 1 else 0) = -form₁ (pot (kap_B (min (c + 2) 2)) (nc_B (c + 2)) (oZ_B (c + 2)) (oC_B (c + 2))) (ff_B (ty_B (n_B + c * nH_B + i)) (gu_B (n_B + c * nH_B + i))) (ff_B (ty_B (n_B + c * nH_B + j)) (gu_B (n_B + c * nH_B + j))) - if i = j then 1 else 0
  · rw [GI_eq_B hp h (S i hi).1 (S j hj).1 (S i hi).2.2.1 (S j hj).2.1, ← (S i hi).2.2.2.e _ (S j hj).2.2.2.t]; push_cast; /-> ⊢ (-form₁ (po_B (c + 2)) … … - if i = j then 1 else 0) = -form₁ (pot (kap_B (min (c + 2) 2)) (nc_B (c + 2)) (oZ_B (c + 2)) (oC_B (c + 2))) (ff_B (ty_B (n_B + c * nH_B + i)) (gu_B (n_B + c * nH_B + i))) (ff_B (ty_B (n_B + c * nH_B + j)) (gu_B (n_B + c * nH_B + j))) - if i = j then 1 else 0 -/ rfl
  --> i : ℕ;  hi : i < nH_B
  --> ⊢ form₁ (pot (kap_B (min (c + 2) 2)) (nc_B (c + 2)) (oZ_B (c + 2)) (oC_B (c + 2))) (ff_B (ty_B (n_B + c * nH_B + i)) (gu_B (n_B + c * nH_B + i))) f ^ 2 / 1 = …
  · rw [div_one, ch_B, ← (S i hi).2.2.2.e _ hf]; /-> ⊢ … = form₁ (po_B (c + 2)) (ff_B (ty_B (n_B + c * nH_B + i)) (gu_B (n_B + c * nH_B + i))) f ^ 2 -/ rfl
lemma lower_B (hp : Pot.Facts) (hc : Cer_B.Facts) (hi : Int_B.Facts) (h : One_B.Facts) :
    6*(-0.99998128*kap_B 1)+Elo_B-0.000015+nuclearRepulsion nuclei ≤ (molecule 6 3 nuclei).groundEnergy := by
  have ⟨_,_,a,_,⟨_,_,dp⟩,_,oS,P,_⟩ := h
  --> left✝⁵ : ∀ m < nM_B, ∀ x < xn_B m, 0 < ya_B m (xu_B m x) ∧ 0 < yb_B (xv_B m x) ∧ xm_B (xo_B m + x) = m ∧ xx_B (xo_B m + x) = x ∧ ∀ j < nj_B (xp_B m x), kv_B (KI_B (xv_B m x) (xp_B m x) + j) = xv_B m x ∧ ko_B (KI_B (xv_B m x) (xp_B m x) + j) = xp_B m x ∧ kj_B (KI_B (xv_B m x) (xp_B m x) + j) = j
  --> left✝⁴ : ∀ m < nM_B, ∀ f < mF_B, fl_B m f + fn_B m f ≤ xn_B m
  --> a : ∀ i < NC_B, kx_B i < mF_B ∧ snd_B (mo (ty_B i)) (kw_B i) (kh_B i) 1 = 1
  --> left✝³ : ∀ c < 3, (∀ i < nH_B, snd_B (mo (ty_B (n_B + c * nH_B + i))) (gu_B (n_B + c * nH_B + i)) (kx_B (n_B + c * nH_B + i)) (c + 2) = 1) ∧ psd nH_B fun i j => -GI_B (ty_B (n_B + c * nH_B + i)) (kx_B (n_B + c * nH_B + i)) (ty_B (n_B + c * nH_B + j)) (gu_B (n_B + c * nH_B + j)) - ↑(if i = j then 1 else 0)
  --> left✝² : ∑ l ∈ range nsh_B, ∑ k ∈ range (2 * l + 1), (nsh_B - l) ≤ nH_B
  --> left✝¹ : 54e-4 * oZ_B 2 0 + 0.994 * (1.0021 / 0.994 * oZ_B 2 0 / (↑nsh_B + 1)) ^ 2 / 2 ≤ kap_B 2
  --> dp : 0 < dl_B;  oS : psd n_B fun p q => ↑(if p = q then 1 else 0) - Sx_B p q
  --> P : psd NC_B fun i j => (GI_B (ty_B i) (kh_B i) (ty_B j) (kw_B j) - GI_B (ty_B i) (kh_B i) (ty_B j) (kh_B j) / dl_B - if i < n_B then if j < n_B then MM_B i j / 0.99998128 else 0 else 0) + ∑ l ∈ range NC_B, (Cg_B i l * Sy_B j l - Sv_B i l * Sw_B j l)
  --> right✝ : nV < 38 ∧ True
  have S := fun i hi => snd_ok_B hp h one_ne_zero (a i hi).2
  --> S : ∀ i < NC_B, mo (ty_B i) < nM_B ∧ kw_B i < mF_B ∧ kh_B i < mF_B ∧ Sd (po_B 1) (ff_B (ty_B i) (kw_B i)) (ff_B (ty_B i) (kh_B i))
  have le : n_B ≤ NC_B := Nat.le_add_right ..
  have G {i j f g} (hi : i<NC_B) (hj : j<NC_B) := @GI_eq_B hp h _ _ f g (S i hi).1 (S j hj).1
  --> G : ∀ {i j f g : ℕ}, i < NC_B → j < NC_B → f < mF_B → g < mF_B → GI_B (ty_B i) f (ty_B j) g = ip (ff_B (ty_B i) f) (ff_B (ty_B j) g)
  refine lift_all (N:=6) (by simp) (orb_r_B hi) (psd_congr oS fun p p1 q q1 => ?_) (fun u hu => ?_) (pair_B hp hc hi) (cert_B hc) (by simp [Fin.sum_univ_succ]; /-> ⊢ 1e-6 + ((1 + 1) * 1e-6 + ((1 + 1 + 1) * 1e-6 + ((1 + 1 + 1 + 1) * 1e-6 + (1 + 1 + 1 + 1 + 1) * 1e-6))) = 15e-6 -/ norm_num)
  --> p : ℕ;  p1 : p < n_B;  q : ℕ;  q1 : q < n_B
  --> ⊢ ↑(if p = q then 1 else 0) - Sx_B p q = SpinOrbitals.δ p q - ∫ (x : Space), orb_B p x * orb_B q x
  · rw [← ch_orb_B h p1, ← ch_orb_B h q1, Sx_B, G (by omega) (by omega) (a p (by omega)).1 (a q (by omega)).1]; push_cast; /-> ⊢ (if p = q then 1 else 0) - ip (ff_B (ty_B p) (kx_B p)) (ff_B (ty_B q) (kx_B q)) = SpinOrbitals.δ p q - ∫ (x : Space), ch_B p x * ch_B q x -/ rfl
  --> u : Space → ℝ;  hu : Test u
  --> ⊢ ((-0.99998128 * kap_B 1 * ∫ (x : Space), u x ^ 2) + quad n_B MM_B fun p => ∫ (x : Space), orb_B p x * u x) ≤ form₁ (fun x => -(List.map (fun n => n.1 / ‖x - n.2‖) nuclei).sum) u u
  have st := step (pot_s hp ..).weight dp (χ:=ch_B) (w:=ww_B) (C:=Cg_B) (M:=fun i j => if i<n_B then if j<n_B then MM_B i j/0.99998128 else 0 else 0) (fun i hi => (S i hi).2.2.2) (fun i hi => comb_r (xf_r_B hp h (S i hi).1 (a i hi).1)) ?_ (psd_congr P fun i hi j hj => ?_) hu.trial
  --> st : (quad NC_B (fun i j => if i < n_B then if j < n_B then MM_B i j / 0.99998128 else 0 else 0) fun i => ip (ch_B i) u) ≤ form₁ (pot (kap_B (min 1 2)) (nc_B 1) (oZ_B 1) (oC_B 1)) u u
  · have e : quad n_B MM_B (fun p => ∫ x, orb_B p x*u x) = 0.99998128*∑ i ∈ range n_B, ∑ j ∈ range n_B, ip (ch_B i) u*(MM_B i j/0.99998128)*ip (ch_B j) u := by
      simp only [mul_sum]; /-> ⊢ … = ∑ x ∈ range n_B, ∑ i ∈ range n_B, 0.99998128 * (ip (ch_B x) u * (MM_B x i / 0.99998128) * ip (ch_B i) u) -/ exact sc fun i hi => sc fun j hj => by simp only [ch_orb_B h hi, ch_orb_B h hj, ip]; /-> i : ℕ;  hi : i < n_B;  j : ℕ;  hj : j < n_B  ⊢ (∫ (x : Space), orb_B i x * u x) * MM_B i j * ∫ (x : Space), orb_B j x * u x = 0.99998128 * ((∫ (x : Space), orb_B i x * u x) * (MM_B i j / 0.99998128) * ∫ (x : Space), orb_B j x * u x) -/ ring
    simp only [quad, mul_ite, ite_mul, mul_zero, zero_mul, sum_ite_irrel, sum_const_zero, sum_ext le] at st
    --> st : ∑ i ∈ range n_B, ∑ i_1 ∈ range n_B, ip (ch_B i) u * (MM_B i i_1 / 0.99998128) * ip (ch_B i_1) u ≤ …
    rw [form_pot hp _ _ _ _ hu.trial] at st; rw [e, form₁_self (by fun_prop) hu.trial]; clear e
    --> st : … ≤ ((∫ (x : Space), gradSq u x) / 2 + kap_B (min 1 2) * ∫ (x : Space), u x ^ 2) - ∑ c ∈ range (nc_B 1), oZ_B 1 c * ∫ (x : Space), Vg (oC_B 1 c) x * u x ^ 2
    --> ⊢ … + 0.99998128 * ∑ i ∈ range n_B, ∑ j ∈ range n_B, ip (ch_B i) u * (MM_B i j / 0.99998128) * ip (ch_B j) u ≤ (∫ (x : Space), gradSq u x) / 2 + ∫ (x : Space), … * u x ^ 2
    have e (x : Space) : -((nuclei).map fun n => n.1/‖x-n.2‖).sum*u x^2 = -4*(1/‖x-axis 0‖*u x^2)+-1*(1/‖x-axis 2.507‖*u x^2)+-1*(1/‖x-axis (-2.507)‖*u x^2) := by
      simp only [nuclei, List.map, List.sum_cons, List.sum_nil, axis]; /-> ⊢ -(4 / ‖x - !₂[0, 0, 0]‖ + (1 / ‖x - !₂[0, 0, 2.507]‖ + (1 / ‖x - !₂[0, 0, -2.507]‖ + 0))) * u x ^ 2 = -4 * (1 / ‖x - !₂[0, 0, 0]‖ * u x ^ 2) + -1 * (1 / ‖x - !₂[0, 0, 2.507]‖ * u x ^ 2) + -1 * (1 / ‖x - !₂[0, 0, -2.507]‖ * u x ^ 2) -/ ring
    simp only [e]; simp (disch := fun_prop) only [integral_add, integral_const_mul]
    --> ⊢ … ≤ (∫ (x : Space), gradSq u x) / 2 + (((-4 * ∫ (a : Space), 1 / ‖a - axis 0‖ * u a ^ 2) + -1 * ∫ (a : Space), 1 / ‖a - axis 2.507‖ * u a ^ 2) + -1 * ∫ (a : Space), 1 / ‖a - axis (-2.507)‖ * u a ^ 2)
    simp [nc_B, oZ_B, oC_B, Cn_B, sum_range_succ] at st
    --> st : … ≤ ((∫ (x : Space), gradSq u x) / 2 + kap_B 1 * ∫ (x : Space), u x ^ 2) - (((4 / 0.99998128 * ∫ (x : Space), Vg 0 x * u x ^ 2) + 0.99998128⁻¹ * ∫ (x : Space), Vg 2.507 x * u x ^ 2) + 0.99998128⁻¹ * ∫ (x : Space), Vg (-2.507) x * u x ^ 2)
    linarith [(Vg_b hp 0 hu).1, (Vg_b hp 2.507 hu).1, (Vg_b hp (-2.507) hu).1]
  --> ⊢ ∀ (f : Space → ℝ), Trial f → dl_B * ip f f - ∑ l ∈ range NC_B, ww_B l * ip (ch_B l) f ^ 2 ≤ form₁ (pot (kap_B (min 1 2)) (nc_B 1) (oZ_B 1) (oC_B 1)) f f
  · intro f hf
    --> f : Space → ℝ;  hf : Trial f
    have H := fun c hc => hyd_B hp h (c:=c) hc hf
    --> H : ∀ c < 3, 0 ≤ form₁ (po_B (c + 2)) f f + ∑ i ∈ range nH_B, ip (ch_B (n_B + c * nH_B + i)) f ^ 2
    have w0 : ∑ l ∈ range n_B, ww_B l*ip (ch_B l) f^2 = 0 := sz fun l hl => by simp [ww_B, hl]
    have w (c) (hc : c<3) : ∑ i ∈ range nH_B, ww_B (n_B+c*nH_B+i)*ip (ch_B (n_B+c*nH_B+i)) f^2 = (if c=0 then 2/3 else 1/6)*∑ i ∈ range nH_B, ip (ch_B (n_B+c*nH_B+i)) f^2 := by
      rw [mul_sum]; refine sc fun i hi => ?_; congr 1; unfold ww_B; clear * - hc hi; /-> i : ℕ;  hi : i < nH_B  ⊢ (if n_B + c * nH_B + i < n_B then 0 else if n_B + c * nH_B + i < n_B + nH_B then 2 / 3 else 1 / 6) = if c = 0 then 2 / 3 else 1 / 6 -/ interval_cases c <;> split_ifs <;> first | omega | rfl | contradiction | exact Nat.cast_one
    have sp (F : ℕ → ℝ) (k) : ∑ l ∈ range (n_B+k*nH_B), F l = ∑ l ∈ range n_B, F l+∑ c ∈ range k, ∑ i ∈ range nH_B, F (n_B+c*nH_B+i) := by
      induction k with
      --> ⊢ ∑ l ∈ range (n_B + 0 * nH_B), F l = ∑ l ∈ range n_B, F l + ∑ c ∈ range 0, …
      | zero => simp
      --> ih : ∑ l ∈ range (n_B + k * nH_B), F l = ∑ l ∈ range n_B, F l + ∑ c ∈ range k, ∑ i ∈ range nH_B, F (n_B + c * nH_B + i)
      --> ⊢ ∑ l ∈ range (n_B + (k + 1) * nH_B), F l = ∑ l ∈ range n_B, F l + ∑ c ∈ range (k + 1), …
      | succ k ih => rw [Nat.succ_mul, ← add_assoc, sum_range_add, ih, sum_range_succ, add_assoc]
    rw [NC_B, sp, w0, sc w, ip_self, dl_B]
    --> ⊢ ((kap_B 1 - kap_B 2) * ∫ (x : Space), f x ^ 2) - (0 + ∑ i ∈ range 3, (if i = 0 then 2 / 3 else 1 / 6) * ∑ i_1 ∈ range nH_B, ip (ch_B (n_B + i * nH_B + i_1)) f ^ 2) ≤ …
    have h0 := H 0 (by simp); have h1 := H 1 (by simp); have h2 := H 2 (by simp)
    --> h0 : 0 ≤ form₁ (po_B (0 + 2)) f f + ∑ i ∈ range nH_B, ip (ch_B (n_B + 0 * nH_B + i)) f ^ 2
    --> h1 : 0 ≤ form₁ (po_B (1 + 2)) f f + ∑ i ∈ range nH_B, ip (ch_B (n_B + 1 * nH_B + i)) f ^ 2
    --> h2 : 0 ≤ form₁ (po_B (2 + 2)) f f + ∑ i ∈ range nH_B, ip (ch_B (n_B + 2 * nH_B + i)) f ^ 2
    simp only [po_B, form_pot hp _ _ _ _ hf] at h0 h1 h2 ⊢
    --> h0 : 0 ≤ (((∫ (x : Space), gradSq f x) / 2 + kap_B (min (0 + 2) 2) * ∫ (x : Space), f x ^ 2) - ∑ c ∈ range (nc_B (0 + 2)), oZ_B (0 + 2) c * ∫ (x : Space), Vg (oC_B (0 + 2) c) x * f x ^ 2) + …
    --> h1 : 0 ≤ (((∫ (x : Space), gradSq f x) / 2 + kap_B (min (1 + 2) 2) * ∫ (x : Space), f x ^ 2) - ∑ c ∈ range (nc_B (1 + 2)), oZ_B (1 + 2) c * ∫ (x : Space), Vg (oC_B (1 + 2) c) x * f x ^ 2) + …
    --> h2 : 0 ≤ (((∫ (x : Space), gradSq f x) / 2 + kap_B (min (2 + 2) 2) * ∫ (x : Space), f x ^ 2) - ∑ c ∈ range (nc_B (2 + 2)), oZ_B (2 + 2) c * ∫ (x : Space), Vg (oC_B (2 + 2) c) x * f x ^ 2) + …
    --> ⊢ … ≤ ((∫ (x : Space), gradSq f x) / 2 + kap_B (min 1 2) * ∫ (x : Space), f x ^ 2) - ∑ c ∈ range (nc_B 1), oZ_B 1 c * ∫ (x : Space), Vg (oC_B 1 c) x * f x ^ 2
    simp [nc_B, oZ_B, oC_B, Cn_B, sum_range_succ] at h0 h1 h2 ⊢; linarith
  --> i : ℕ;  hi : i < NC_B;  j : ℕ;  hj : j < NC_B  ⊢ (long)
  · rw [G hi hj (S i hi).2.2.1 (S j hj).2.1, G hi hj (S i hi).2.2.1 (S j hj).2.2.1]; congr 1; refine sc fun l hl => ?_
    --> l : ℕ;  hl : l < NC_B
    --> ⊢ Cg_B i l * Sy_B j l - Sv_B i l * Sw_B j l = Cg_B i l * (2 * ((if j = l then 1 else 0) - ip (ch_B l) (ff_B (ty_B j) (kw_B j))) + (2 * ip (ch_B l) (ff_B (ty_B j) (kh_B j)) - ∑ k ∈ range NC_B, Cg_B j k * ip (ch_B l) (ch_B k)) / dl_B) - ((if i = l then 1 else 0) - ip (ch_B l) (ff_B (ty_B i) (kw_B i))) * (ww_B l * ((if j = l then 1 else 0) - ip (ch_B l) (ff_B (ty_B j) (kw_B j))))
    simp only [Sy_B, Sw_B, Sv_B, Sx_B]
    --> ⊢ Cg_B i l * (2 * (↑(if j = l then 1 else 0) - GI_B (ty_B l) (kx_B l) (ty_B j) (kw_B j)) + (2 * GI_B (ty_B l) (kx_B l) (ty_B j) (kh_B j) - ∑ k ∈ range NC_B, Cg_B j k * GI_B (ty_B l) (kx_B l) (ty_B k) (kx_B k)) / dl_B) - (↑(if i = l then 1 else 0) - GI_B (ty_B l) (kx_B l) (ty_B i) (kw_B i)) * (ww_B l * (↑(if j = l then 1 else 0) - GI_B (ty_B l) (kx_B l) (ty_B j) (kw_B j))) = …
    rw [G hl hj (a l hl).1 (S j hj).2.1, G hl hi (a l hl).1 (S i hi).2.1, G hl hj (a l hl).1 (S j hj).2.2.1, sc fun k hk => congrArg _ (G hl hk (a l hl).1 (a k hk).1)]; push_cast; rfl
end W
end
end

-- Module Fin
def Fin.Facts : Prop :=
  ((0.182483 : ℝ) ≤ (((-(1 : ℝ)) + ((((4 : ℝ) * ((-(0.99998752 : ℝ)) * (Numerics.«kap_A» (1 : ℕ)))) + (Numerics.«Elo_A»)) - (0.000006 : ℝ))) - (Numerics.«Eup_B»))) ∧
  (((((2 : ℝ) * (Numerics.«Eup_H»)) + (Numerics.«Eup_A»)) - (((((6 : ℝ) * ((-(0.99998128 : ℝ)) * (Numerics.«kap_B» (1 : ℕ)))) + (Numerics.«Elo_B»)) - (0.000015 : ℝ)) + ((8.5 : ℝ) / (2.507 : ℝ)))) ≤ (0.318569 : ℝ)) ∧
  True
section

end

-- Module Main
theorem Facts.Up_H (h : _root_.Facts) : Up_H.Facts :=
  ⟨h.1, h.2.1, trivial⟩
theorem Facts.Up_A (h : _root_.Facts) : Up_A.Facts :=
  ⟨h.2.2.1, h.2.2.2.1, trivial⟩
theorem Facts.Up_B (h : _root_.Facts) : Up_B.Facts :=
  ⟨h.2.2.2.2.1, h.2.2.2.2.2.1, trivial⟩
theorem Facts.Cer_A (h : _root_.Facts) : Cer_A.Facts :=
  ⟨h.2.2.2.2.2.2.1, h.2.2.2.2.2.2.2.1, h.2.2.2.2.2.2.2.2.1, h.2.2.2.2.2.2.2.2.2.1, trivial⟩
theorem Facts.Pot (h : _root_.Facts) : Pot.Facts := …  -- left out, as it's much like another proof
theorem Facts.Int_A (h : _root_.Facts) : Int_A.Facts :=
  ⟨h.2.2.2.2.2.2.2.2.2.2.2.2.2.2.2.1, h.2.2.2.2.2.2.2.2.2.2.2.2.2.2.2.2.1, h.2.2.2.2.2.2.2.2.2.2.2.2.2.2.2.2.2.1, h.2.2.2.2.2.2.2.2.2.2.2.2.2.2.2.2.2.2.1, h.2.2.2.2.2.2.2.2.2.2.2.2.2.2.2.2.2.2.2.1, h.2.2.2.2.2.2.2.2.2.2.2.2.2.2.2.2.2.2.2.2.1, h.2.2.2.2.2.2.2.2.2.2.2.2.2.2.2.2.2.2.2.2.2.1, h.2.2.2.2.2.2.2.2.2.2.2.2.2.2.2.2.2.2.2.2.2.2.1, h.2.2.2.2.2.2.2.2.2.2.2.2.2.2.2.2.2.2.2.2.2.2.2.1, h.2.2.2.2.2.2.2.2.2.2.2.2.2.2.2.2.2.2.2.2.2.2.2.2.1, h.2.2.2.2.2.2.2.2.2.2.2.2.2.2.2.2.2.2.2.2.2.2.2.2.2.1, h.2.2.2.2.2.2.2.2.2.2.2.2.2.2.2.2.2.2.2.2.2.2.2.2.2.2.1, trivial⟩
theorem Facts.Cer_B (h : _root_.Facts) : Cer_B.Facts := …  -- left out, as it's much like another proof
theorem Facts.Int_B (h : _root_.Facts) : Int_B.Facts :=
  ⟨h.2.2.2.2.2.2.2.2.2.2.2.2.2.2.2.2.2.2.2.2.2.2.2.2.2.2.2.2.2.2.2.1, h.2.2.2.2.2.2.2.2.2.2.2.2.2.2.2.2.2.2.2.2.2.2.2.2.2.2.2.2.2.2.2.2.1, h.2.2.2.2.2.2.2.2.2.2.2.2.2.2.2.2.2.2.2.2.2.2.2.2.2.2.2.2.2.2.2.2.2.1, h.2.2.2.2.2.2.2.2.2.2.2.2.2.2.2.2.2.2.2.2.2.2.2.2.2.2.2.2.2.2.2.2.2.2.1, h.2.2.2.2.2.2.2.2.2.2.2.2.2.2.2.2.2.2.2.2.2.2.2.2.2.2.2.2.2.2.2.2.2.2.2.1, h.2.2.2.2.2.2.2.2.2.2.2.2.2.2.2.2.2.2.2.2.2.2.2.2.2.2.2.2.2.2.2.2.2.2.2.2.1, h.2.2.2.2.2.2.2.2.2.2.2.2.2.2.2.2.2.2.2.2.2.2.2.2.2.2.2.2.2.2.2.2.2.2.2.2.2.1, h.2.2.2.2.2.2.2.2.2.2.2.2.2.2.2.2.2.2.2.2.2.2.2.2.2.2.2.2.2.2.2.2.2.2.2.2.2.2.1, h.2.2.2.2.2.2.2.2.2.2.2.2.2.2.2.2.2.2.2.2.2.2.2.2.2.2.2.2.2.2.2.2.2.2.2.2.2.2.2.1, h.2.2.2.2.2.2.2.2.2.2.2.2.2.2.2.2.2.2.2.2.2.2.2.2.2.2.2.2.2.2.2.2.2.2.2.2.2.2.2.2.1, h.2.2.2.2.2.2.2.2.2.2.2.2.2.2.2.2.2.2.2.2.2.2.2.2.2.2.2.2.2.2.2.2.2.2.2.2.2.2.2.2.2.1, h.2.2.2.2.2.2.2.2.2.2.2.2.2.2.2.2.2.2.2.2.2.2.2.2.2.2.2.2.2.2.2.2.2.2.2.2.2.2.2.2.2.2.1, trivial⟩
theorem Facts.One_A (h : _root_.Facts) : One_A.Facts :=
  ⟨h.2.2.2.2.2.2.2.2.2.2.2.2.2.2.2.2.2.2.2.2.2.2.2.2.2.2.2.2.2.2.2.2.2.2.2.2.2.2.2.2.2.2.2.1, h.2.2.2.2.2.2.2.2.2.2.2.2.2.2.2.2.2.2.2.2.2.2.2.2.2.2.2.2.2.2.2.2.2.2.2.2.2.2.2.2.2.2.2.2.1, h.2.2.2.2.2.2.2.2.2.2.2.2.2.2.2.2.2.2.2.2.2.2.2.2.2.2.2.2.2.2.2.2.2.2.2.2.2.2.2.2.2.2.2.2.2.1, h.2.2.2.2.2.2.2.2.2.2.2.2.2.2.2.2.2.2.2.2.2.2.2.2.2.2.2.2.2.2.2.2.2.2.2.2.2.2.2.2.2.2.2.2.2.2.1, h.2.2.2.2.2.2.2.2.2.2.2.2.2.2.2.2.2.2.2.2.2.2.2.2.2.2.2.2.2.2.2.2.2.2.2.2.2.2.2.2.2.2.2.2.2.2.2.1, h.2.2.2.2.2.2.2.2.2.2.2.2.2.2.2.2.2.2.2.2.2.2.2.2.2.2.2.2.2.2.2.2.2.2.2.2.2.2.2.2.2.2.2.2.2.2.2.2.1, h.2.2.2.2.2.2.2.2.2.2.2.2.2.2.2.2.2.2.2.2.2.2.2.2.2.2.2.2.2.2.2.2.2.2.2.2.2.2.2.2.2.2.2.2.2.2.2.2.2.1, h.2.2.2.2.2.2.2.2.2.2.2.2.2.2.2.2.2.2.2.2.2.2.2.2.2.2.2.2.2.2.2.2.2.2.2.2.2.2.2.2.2.2.2.2.2.2.2.2.2.2.1, h.2.2.2.2.2.2.2.2.2.2.2.2.2.2.2.2.2.2.2.2.2.2.2.2.2.2.2.2.2.2.2.2.2.2.2.2.2.2.2.2.2.2.2.2.2.2.2.2.2.2.2.1, trivial⟩
theorem Facts.One_B (h : _root_.Facts) : One_B.Facts :=
  ⟨h.2.2.2.2.2.2.2.2.2.2.2.2.2.2.2.2.2.2.2.2.2.2.2.2.2.2.2.2.2.2.2.2.2.2.2.2.2.2.2.2.2.2.2.2.2.2.2.2.2.2.2.2.1, h.2.2.2.2.2.2.2.2.2.2.2.2.2.2.2.2.2.2.2.2.2.2.2.2.2.2.2.2.2.2.2.2.2.2.2.2.2.2.2.2.2.2.2.2.2.2.2.2.2.2.2.2.2.1, h.2.2.2.2.2.2.2.2.2.2.2.2.2.2.2.2.2.2.2.2.2.2.2.2.2.2.2.2.2.2.2.2.2.2.2.2.2.2.2.2.2.2.2.2.2.2.2.2.2.2.2.2.2.2.1, h.2.2.2.2.2.2.2.2.2.2.2.2.2.2.2.2.2.2.2.2.2.2.2.2.2.2.2.2.2.2.2.2.2.2.2.2.2.2.2.2.2.2.2.2.2.2.2.2.2.2.2.2.2.2.2.1, h.2.2.2.2.2.2.2.2.2.2.2.2.2.2.2.2.2.2.2.2.2.2.2.2.2.2.2.2.2.2.2.2.2.2.2.2.2.2.2.2.2.2.2.2.2.2.2.2.2.2.2.2.2.2.2.2.1, h.2.2.2.2.2.2.2.2.2.2.2.2.2.2.2.2.2.2.2.2.2.2.2.2.2.2.2.2.2.2.2.2.2.2.2.2.2.2.2.2.2.2.2.2.2.2.2.2.2.2.2.2.2.2.2.2.2.1, h.2.2.2.2.2.2.2.2.2.2.2.2.2.2.2.2.2.2.2.2.2.2.2.2.2.2.2.2.2.2.2.2.2.2.2.2.2.2.2.2.2.2.2.2.2.2.2.2.2.2.2.2.2.2.2.2.2.2.1, h.2.2.2.2.2.2.2.2.2.2.2.2.2.2.2.2.2.2.2.2.2.2.2.2.2.2.2.2.2.2.2.2.2.2.2.2.2.2.2.2.2.2.2.2.2.2.2.2.2.2.2.2.2.2.2.2.2.2.2.1, h.2.2.2.2.2.2.2.2.2.2.2.2.2.2.2.2.2.2.2.2.2.2.2.2.2.2.2.2.2.2.2.2.2.2.2.2.2.2.2.2.2.2.2.2.2.2.2.2.2.2.2.2.2.2.2.2.2.2.2.2.1, trivial⟩
theorem Facts.Fin (h : _root_.Facts) : Fin.Facts :=
  ⟨h.2.2.2.2.2.2.2.2.2.2.2.2.2.2.2.2.2.2.2.2.2.2.2.2.2.2.2.2.2.2.2.2.2.2.2.2.2.2.2.2.2.2.2.2.2.2.2.2.2.2.2.2.2.2.2.2.2.2.2.2.2.1, h.2.2.2.2.2.2.2.2.2.2.2.2.2.2.2.2.2.2.2.2.2.2.2.2.2.2.2.2.2.2.2.2.2.2.2.2.2.2.2.2.2.2.2.2.2.2.2.2.2.2.2.2.2.2.2.2.2.2.2.2.2.2.1, trivial⟩
section
open QM in
lemma hyd_low : -1/2 ≤ (molecule 1 1 hydrogen).groundEnergy := by
  refine (regular_molecule _ _ _).le_groundEnergy_iff.2 fun ψ h _ => ?_
  have := coulomb_nucleus_le h 0 !₂[0,0,0] 1
  rw [energy_eq (regular_molecule _ _ _).weight h.trial]
  simp [molecule, coulomb, hydrogen, nuclearRepulsion, integral_neg, show Finset.Iio (0 : Fin 1) = ∅ from rfl] at this ⊢
  linarith

theorem main : Facts → Claim (0.182483) ∧ ¬Claim (0.318569) := by
  intro h
  --> h : Facts
  have a := W.lower_A h.Pot h.Cer_A h.Int_A h.One_A
  --> a : 4 * (-0.99998752 * Numerics.kap_A 1) + Numerics.Elo_A - 6e-6 + nuclearRepulsion beryllium ≤ (molecule 4 2 beryllium).groundEnergy
  have b := W.lower_B h.Pot h.Cer_B h.Int_B h.One_B
  --> b : 6 * (-0.99998128 * Numerics.kap_B 1) + Numerics.Elo_B - 15e-6 + nuclearRepulsion nuclei ≤ (molecule 6 3 nuclei).groundEnergy
  rw [W.rep_A] at a; rw [W.rep_B] at b
  --> a : 4 * (-0.99998752 * Numerics.kap_A 1) + Numerics.Elo_A - 6e-6 + 0 ≤ (molecule 4 2 beryllium).groundEnergy
  --> b : … + 8.5 / 2.507 ≤ (molecule 6 3 nuclei).groundEnergy
  have c := W.upper_A h.Up_A; have d := W.upper_B h.Up_B; have e := W.upper_H h.Up_H
  --> c : (molecule 4 2 beryllium).groundEnergy < Numerics.Eup_A
  --> d : (molecule 6 3 nuclei).groundEnergy < Numerics.Eup_B
  --> e : (molecule 1 1 hydrogen).groundEnergy < Numerics.Eup_H
  have f := hyd_low; have u := h.Fin.1; have v := h.Fin.2.1
  --> f : -1 / 2 ≤ (molecule 1 1 hydrogen).groundEnergy
  --> u : 0.182483 ≤ -1 + (4 * (-0.99998752 * Numerics.kap_A 1) + Numerics.Elo_A - 6e-6) - Numerics.Eup_B
  --> v : 2 * Numerics.Eup_H + Numerics.Eup_A - (6 * (-0.99998128 * Numerics.kap_B 1) + Numerics.Elo_B - 15e-6 + 8.5 / 2.507) ≤ 0.318569
  unfold Claim quantity
  --> ⊢ 0.182483 ≤ 2 * (molecule 1 1 hydrogen).groundEnergy + (molecule 4 2 beryllium).groundEnergy - (molecule 6 3 nuclei).groundEnergy ∧ ¬0.318569 ≤ 2 * (molecule 1 1 hydrogen).groundEnergy + (molecule 4 2 beryllium).groundEnergy - (molecule 6 3 nuclei).groundEnergy
  constructor
  --> ⊢ 0.182483 ≤ 2 * (molecule 1 1 hydrogen).groundEnergy + (molecule 4 2 beryllium).groundEnergy - (molecule 6 3 nuclei).groundEnergy
  · linarith
  --> ⊢ ¬0.318569 ≤ 2 * (molecule 1 1 hydrogen).groundEnergy + (molecule 4 2 beryllium).groundEnergy - (molecule 6 3 nuclei).groundEnergy
  · linarith
end
```
